# Strictly correlated repulsion of NH₂O₂: bounds proved in Lean

## Problem

I want rigorous lower and upper bounds on the repulsion of 25 strictly correlated electrons, in hartree. That is the least mean Coulomb repulsion over all joint distributions of their positions that have a given density. The density is a model of the electron density of a model transition state for passing a hydrogen atom from H₂O to NO, with one Gaussian for each shell of each atom. The Lean file below gives it, with lengths in bohr.

## Result

The exact value is between 126.65245 and 126.810311. The bounds differ by 0.12% of the upper one.

## The claim in Lean 4

```lean
import Mathlib

open MeasureTheory

abbrev Space := EuclideanSpace ℝ (Fin 3)

/-- `N` quantum particles: their masses, their potential energy, and a condition on their wave function. -/
structure Particles (N : ℕ) where
  mass : Fin N → ℝ
  potential : (Fin N → Space) → ℝ
  Allowed : ((Fin N → Space) → ℝ) → Prop

def Particles.IsState {N : ℕ} (S : Particles N) (ψ : (Fin N → Space) → ℝ) : Prop :=
  ContDiff ℝ (⊤ : ℕ∞) ψ ∧ HasCompactSupport ψ ∧ S.Allowed ψ ∧ ∫ x, ψ x ^ 2 = 1

noncomputable def kinetic {N : ℕ} (mass : Fin N → ℝ) (ψ : (Fin N → Space) → ℝ)
    (x : Fin N → Space) : ℝ :=
  ∑ i, ∑ k, fderiv ℝ ψ x (Pi.single i (EuclideanSpace.single k 1)) ^ 2 / (2 * mass i)

noncomputable def Particles.energy {N : ℕ} (S : Particles N) (ψ : (Fin N → Space) → ℝ) : ℝ :=
  ∫ x, (kinetic S.mass ψ x + S.potential x * ψ x ^ 2)

noncomputable def Particles.groundEnergy {N : ℕ} (S : Particles N) : ℝ :=
  sInf (S.energy '' {ψ | S.IsState ψ})

/-- The Pauli principle for electrons, of which the first `up` have spin up and the rest spin down. -/
def Pauli {N : ℕ} (up : ℕ) (ψ : (Fin N → Space) → ℝ) : Prop :=
  ∀ i j : Fin N, i ≠ j → (i.val < up ↔ j.val < up) → ∀ x, ψ (x ∘ Equiv.swap i j) = -ψ x

/-- The Coulomb energy of electrons at `x`, among nuclei given as (charge, position). -/
noncomputable def coulomb {N : ℕ} (nuclei : List (ℝ × Space)) (x : Fin N → Space) : ℝ :=
  ∑ i, ((∑ j ∈ Finset.Iio i, 1 / ‖x i - x j‖) - (nuclei.map fun n => n.1 / ‖x i - n.2‖).sum)

/-- The Coulomb repulsion of the nuclei, with each pair counted once. -/
noncomputable def nuclearRepulsion : List (ℝ × Space) → ℝ
  | [] => 0
  | n :: rest => (rest.map fun m => n.1 * m.1 / ‖n.2 - m.2‖).sum + nuclearRepulsion rest

/-- `N` electrons, `up` of them with spin up, among fixed nuclei. -/
noncomputable def molecule (N up : ℕ) (nuclei : List (ℝ × Space)) : Particles N where
  mass _ := 1
  potential x := coulomb nuclei x + nuclearRepulsion nuclei
  Allowed := Pauli up

/-- The same particles, with a further condition on their wave function. -/
def Particles.restrict {N : ℕ} (S : Particles N) (P : ((Fin N → Space) → ℝ) → Prop) : Particles N :=
  { S with Allowed := fun ψ => S.Allowed ψ ∧ P ψ }

/-- The same particles, with `V` added to their potential energy. -/
def Particles.perturb {N : ℕ} (S : Particles N) (V : (Fin N → Space) → ℝ) : Particles N :=
  { S with potential := fun x => S.potential x + V x }

/-- The energy levels, by the min-max principle. They are counted from 0, with multiplicity. -/
noncomputable def Particles.level {N : ℕ} (S : Particles N) (k : ℕ) : ℝ :=
  sInf {E | ∃ ψ : Fin (k + 1) → (Fin N → Space) → ℝ, ∀ c : Fin (k + 1) → ℝ, ∑ a, c a ^ 2 = 1 →
    S.IsState (∑ a, c a • ψ a) ∧ S.energy (∑ a, c a • ψ a) ≤ E}

noncomputable def mean {N : ℕ} (f ψ : (Fin N → Space) → ℝ) : ℝ :=
  ∫ x, f x * ψ x ^ 2

/-- The value of `A` in the ground state, or its least value if there are several: the lower limit of
`A ψ` as the energy of `ψ` tends to the lowest. -/
noncomputable def Particles.groundValue {N : ℕ} (S : Particles N) (A : ((Fin N → Space) → ℝ) → ℝ) : ℝ :=
  sSup {a | ∃ ε > 0, ∀ ψ, S.IsState ψ → S.energy ψ ≤ S.groundEnergy + ε → a ≤ A ψ}

/-- A sum of Gaussians, each given as (number of electrons, exponent, centre). -/
noncomputable def modelDensity (shells : List (ℝ × ℝ × Space)) (r : Space) : ℝ :=
  (shells.map fun s => s.1 * √(s.2.1 / Real.pi) ^ 3 * Real.exp (-s.2.1 * ‖r - s.2.2‖ ^ 2)).sum

/-- The least mean repulsion of `N` point charges, each distributed as `ρ / N`. Charges that coincide
repel infinitely. -/
noncomputable def strictRepulsion (N : ℕ) (ρ : Space → ℝ) : ℝ :=
  ENNReal.toReal <| ⨅ (P : Measure (Fin N → Space))
    (_ : ∀ i, P.map (fun x => x i) = volume.withDensity fun r => ENNReal.ofReal (ρ r / N)),
    ∫⁻ x, (∑ i, ∑ j ∈ Finset.Iio i, (edist (x i) (x j))⁻¹) ∂P

noncomputable def shells : List (ℝ × ℝ × Space) :=
  [(2, 34, !₂[-0.166, 0.305, -3.218]),
   (6, 1.1, !₂[-0.166, 0.305, -3.218]),
   (1, 0.57, !₂[1.343, -0.438, -3.939]),
   (1, 0.57, !₂[-0.119, -0.361, -1.05]),
   (2, 25, !₂[-0.067, -1.097, 1.348]),
   (5, 0.77, !₂[-0.067, -1.097, 1.348]),
   (2, 34, !₂[0.072, 0.755, 2.663]),
   (6, 1.1, !₂[0.072, 0.755, 2.663])]

noncomputable def quantity : ℝ :=
  strictRepulsion 25 (modelDensity shells)

def Claim (bound : ℝ) : Prop :=
  bound ≤ quantity
```

## Numerical facts

These assertions were checked in ball arithmetic. The proof assumes them, as the proposition `Facts` about exact real numbers, with their definitions in the namespace `Numerics`. A body of `...` stands for an array in the certificate.

```python
kap0 = 0.5
# Shared: the Gaussians and their moments on intervals.
@table(8)
def GQ(g: Nat) -> Real:
    return 2 if g == 0 else 6 if g == 1 else 1 if g == 2 else 1 if g == 3 else 2 if g == 4 else 5 if g == 5 else 2 if g == 6 else 6
@table(8)
def GA(g: Nat) -> Real:
    return 34 if g == 0 else 1.1 if g == 1 else 0.57 if g == 2 else 0.57 if g == 3 else 25 if g == 4 else 0.77 if g == 5 else 34 if g == 6 else 1.1
@table(8, 3)
def GC(g: Nat, k: Nat) -> Real:
    return (-0.166 if k == 0 else 0.305 if k == 1 else -3.218) if g == 0 else (-0.166 if k == 0 else 0.305 if k == 1 else -3.218) if g == 1 else (1.343 if k == 0 else -0.438 if k == 1 else -3.939) if g == 2 else (-0.119 if k == 0 else -0.361 if k == 1 else -1.05) if g == 3 else (-0.067 if k == 0 else -1.097 if k == 1 else 1.348) if g == 4 else (-0.067 if k == 0 else -1.097 if k == 1 else 1.348) if g == 5 else (0.072 if k == 0 else 0.755 if k == 1 else 2.663) if g == 6 else (0.072 if k == 0 else 0.755 if k == 1 else 2.663)
def prim(a: Real, t: Real, c0: Real, c1: Real, c2: Real, c3: Real, c4: Real) -> Real:
    return (c0 + c2 / (2 * a) + 3 * c4 / (4 * a * a)) / 2 * erf(sqrt(a) * t) - (c1 + c2 * t + c3 * (t ** 2 + 1 / a) + c4 * (t ** 3 + 3 * t / (2 * a))) / (2 * a) * (sqrt(a / pi) * exp(-a * t ** 2))
# The integral of (x - p)^n, n <= 4, against one factor of a Gaussian.
def co(d: Real, n: Nat, j: Nat) -> Real:
    return choose(n, j) * d ** (n - j)
def pr(a: Real, t: Real, d: Real, n: Nat) -> Real:
    return prim(a, t, co(d, n, 0), co(d, n, 1), co(d, n, 2), co(d, n, 3), co(d, n, 4))
def gm(g: Nat, k: Nat, lo: Real, hi: Real, p: Real, n: Nat) -> Real:
    return pr(GA(g), hi - GC(g, k), GC(g, k) - p, n) - pr(GA(g), lo - GC(g, k), GC(g, k) - p, n)

# UPPER BOUND. 131072 configurations of 25 boxes, the leaves of a binary forest.
def NI() -> Nat: ...
def RT(i: Nat, j: Nat) -> Nat: ...
def AX(i: Nat) -> Nat: ...
def CH(i: Nat, j: Nat) -> Nat: ...
def VG(i: Nat) -> Nat: ...
def VK(i: Nat) -> Nat: ...
def CF0(i: Nat) -> Nat: ...
def CF1(i: Nat) -> Nat: ...
def CF2(i: Nat) -> Nat: ...
def LO(i: Nat) -> Real: ...
def HI(i: Nat) -> Real: ...

@table(6553600, 3)
def ID(n: Nat, k: Nat) -> Nat:
    return RT(n - 25, k) if n < 50 else CH(ID(n // 2, k), n % 2) if AX(n // 2) == k else ID(n // 2, k)
@table(3276800)
def CF(n: Nat) -> Nat:
    return CF0(n) + 256 * CF1(n) + 65536 * CF2(n)
def nx1(f: Nat, p: Nat, b: Nat) -> Nat:
    return p if f == 0 else p if CF(p) // 256 == b else nx1(f - 1, p + 1, b)
@table(3276800)
def L1(n: Nat) -> Nat:
    return nx1(4000000, 0, 0) if n == 0 else nx1(4000000, 0 if n % 6400 == 0 else L1(n - 1) + 1, n // 6400)
def nx2(f: Nat, p: Nat, c: Nat) -> Nat:
    return p if f == 0 else p if CF(L1(p)) == c else nx2(f - 1, p + 1, c)
@table(131072, 25)
def L2(c: Nat, i: Nat) -> Nat:
    return nx2(6400, c // 256 * 6400, c) if i == 0 else nx2(6400, L2(c, i - 1) + 1, c)
def leaf(c: Nat, i: Nat) -> Nat:
    return 3276800 + L1(L2(c, i))
@table(NI())
def M0(v: Nat) -> Real:
    return gm(VG(v), VK(v), LO(v), HI(v), 0, 0)
@table(NI())
def MU(v: Nat) -> Real:
    return gm(VG(v), VK(v), LO(v), HI(v), 0, 1) / M0(v)
@table(NI(), 5)
def CM(v: Nat, n: Nat) -> Real:
    return gm(VG(v), VK(v), LO(v), HI(v), MU(v), n) / M0(v)
def gap1(v: Nat, w: Nat) -> Real:
    return (LO(v) - HI(w)) ** 2 if HI(w) < LO(v) else (LO(w) - HI(v)) ** 2 if HI(v) < LO(w) else 0
def cost(n: Nat, m: Nat) -> Real:
    v0 = ID(n, 0)
    w0 = ID(m, 0)
    z0 = MU(v0) - MU(w0)
    s0 = z0 * z0
    a0 = CM(v0, 2) + CM(w0, 2)
    b0 = (CM(v0, 3) - CM(w0, 3)) * z0
    v1 = ID(n, 1)
    w1 = ID(m, 1)
    z1 = MU(v1) - MU(w1)
    s1 = z1 * z1
    a1 = CM(v1, 2) + CM(w1, 2)
    b1 = (CM(v1, 3) - CM(w1, 3)) * z1
    v2 = ID(n, 2)
    w2 = ID(m, 2)
    z2 = MU(v2) - MU(w2)
    s2 = z2 * z2
    a2 = CM(v2, 2) + CM(w2, 2)
    b2 = (CM(v2, 3) - CM(w2, 3)) * z2
    r = 1 / (s0 + s1 + s2)
    q = CM(v0, 4) + CM(w0, 4) + CM(v1, 4) + CM(w1, 4) + CM(v2, 4) + CM(w2, 4) + 6 * (CM(v0, 2) * CM(w0, 2) + CM(v1, 2) * CM(w1, 2) + CM(v2, 2) * CM(w2, 2)) + 2 * (a0 * (a1 + a2) + a1 * a2)
    return sqrt(r) * (1 + r * (r * (1.5 * (a0 * s0 + a1 * s1 + a2 * s2 + b0 + b1 + b2) - 2.5 * r * (b0 * s0 + b1 * s1 + b2 * s2)) - 0.5 * (a0 + a1 + a2))) + 3 * r * r * q / sqrt(gap1(v0, w0) + gap1(v1, w1) + gap1(v2, w2))
def gs(n: Nat) -> Nat:
    return VG(ID(n, 0))
assert all(VG(v) < 8 and LO(v) <= HI(v) and 0 < M0(v) and LO(v) <= MU(v) and MU(v) <= HI(v) for v in range(NI()))
assert all(ID(n, k) < NI() and VG(ID(n, k)) == gs(n) and VK(ID(n, k)) == k for n in range(6553600) for k in range(3))
assert all(gs(25 + i) != gs(25 + j) or HI(ID(25 + j, 0)) <= LO(ID(25 + i, 0)) for i in range(25) for j in range(i))
assert all(n < 25 or (AX(n) < 3 and HI(ID(2 * n, AX(n))) <= LO(ID(2 * n + 1, AX(n))) and all(gs(2 * n + s) == gs(n) and all(LO(ID(n, k)) <= LO(ID(2 * n + s, k)) and HI(ID(2 * n + s, k)) <= HI(ID(n, k)) for k in range(3)) for s in range(2))) for n in range(3276800))
assert all(n < 3276800 or 0.99999999999 / 131072 <= GQ(gs(n)) * (M0(ID(n, 0)) * M0(ID(n, 1)) * M0(ID(n, 2))) for n in range(6553600))
assert all(3276800 <= leaf(c, i) and leaf(c, i) < 6553600 and CF(leaf(c, i) - 3276800) == c and all(leaf(c, j) < leaf(c, i) and ((HI(ID(leaf(c, j), 0)) < LO(ID(leaf(c, i), 0)) or HI(ID(leaf(c, i), 0)) < LO(ID(leaf(c, j), 0))) or (HI(ID(leaf(c, j), 1)) < LO(ID(leaf(c, i), 1)) or HI(ID(leaf(c, i), 1)) < LO(ID(leaf(c, j), 1))) or (HI(ID(leaf(c, j), 2)) < LO(ID(leaf(c, i), 2)) or HI(ID(leaf(c, i), 2)) < LO(ID(leaf(c, j), 2)))) for j in range(i)) for c in range(131072) for i in range(25))
assert show(sum(cost(leaf(c, i), leaf(c, j)) for c in range(131072) for i in range(25) for j in range(i)) / 131072) <= 126.81010

# LOWER BOUND. Quadratic splines on cubes, with a vector F and a number OM at each node.
def NK() -> Nat: ...
def NC() -> Nat: ...
def NV() -> Nat: ...
def NB() -> Nat: ...
def NX(i: Nat, j: Nat) -> Nat: ...
def NL(i: Nat) -> Nat: ...
def CV(i: Nat, j: Nat) -> Nat: ...
def IX(i: Nat) -> Nat: ...
def IL(i: Nat) -> Nat: ...
def BC(i: Nat, j: Nat) -> Nat: ...
def BA(i: Nat, j: Nat) -> Nat: ...
def DW(i: Nat) -> Nat: ...
def ER(i: Nat, j: Nat) -> Nat: ...
def CAP(i: Nat) -> Nat: ...
def BL(i: Nat, j: Nat) -> Nat: ...
def BH(i: Nat, j: Nat) -> Nat: ...

def isq(f: Nat, x: Nat, n: Nat) -> Nat:
    return x if f == 0 else x if x <= (x + n // x) // 2 else isq(f - 1, (x + n // x) // 2, n)
@table(36000000)
def RS(d: Nat) -> Nat:
    return 9223372036854775808 // isq(40, 4294967296, (d + 1) * 274877906944) // 1024
def ad(a: Nat, b: Nat) -> Nat:
    return (a - b) + (b - a)
def phi(a: Nat, b: Nat) -> Nat:
    return RS(ad(NX(0, a), BC(b, 0)) ** 2 + ad(NX(1, a), BC(b, 1)) ** 2 + ad(NX(2, a), BC(b, 2)) ** 2 + BC(b, 3))
@table(NK() * 1024, NB())
def PH(a: Nat, b: Nat) -> Nat:
    return phi(a, 2 * b) + 4294967296 * phi(a, 2 * b + 1)
@table(NK() * 1024)
def PS(a: Nat) -> Nat:
    return sum(PH(a, b) % 4294967296 + PH(a, b) // 4294967296 for b in range(NB()))
@table(96, NB())
def BP(k: Nat, b: Nat) -> Nat:
    return BA(k, 2 * b) + 4294967296 * BA(k, 2 * b + 1)
def m2(x: Nat, y: Nat) -> Nat:
    return (x % 4294967296) * (y % 4294967296) + (x // 4294967296) * (y // 4294967296)
@table(NK() * 1024, 96)
def F0(a: Nat, k: Nat) -> Nat:
    return (sum(m2(PH(a, b), BP(k, b)) for b in range(NB())) + 16777216 * 67108864 - 50331648 * PS(a)) // 67108864

def F(a: Nat, k: Nat) -> Nat:
    return F0(a, k) % 33554432
@table(NK() * 1024, 48)
def PA(a: Nat, k: Nat) -> Nat:
    return F(a, 2 * k) + 274877906944 * F(a, 2 * k + 1)
@table(NK() * 1024, 48)
def PB(a: Nat, k: Nat) -> Nat:
    return F(a, 2 * k + 1) + 274877906944 * F(a, 2 * k)
@table(NK() * 1024)
def AA(a: Nat) -> Nat:
    return sum(F(a, 2 * k) * F(a, 2 * k + 1) + 16777216 * (F(a, 2 * k) + F(a, 2 * k + 1)) for k in range(48))
@table(NK() * 1024)
def OM(a: Nat) -> Nat:
    return 1166432303488958464 + DW(a) * 16777216 - AA(a) - 70368744177664
@table(NK() * 1024)
def NN(a: Nat) -> Nat:
    return NX(0, a) ** 2 + NX(1, a) ** 2 + NX(2, a) ** 2
def mu(t: Nat) -> Nat:
    return (t % 4294967296) * (t // 274877906944)
def bad(s: Nat, l: Nat, d: Nat) -> Nat:
    k = (s - 2305843009213693952) // 2097152
    g = k + ER(l, k // 16384)
    return 0 if g <= CAP(l) and g * g * d <= 4611686018427387904 else 1
def bad2(o: Nat, s: Nat, l: Nat, d: Nat) -> Nat:
    k = (o - s - 2305843009213693952) // 2097152
    g = k + ER(l, k // 16384)
    return 0 if g <= CAP(l) and g * g * d <= 4611686018427387904 else 1
def tile(c: Nat, b: Nat) -> Nat:
    b0 = b + 0
    b1 = b + 1
    b2 = b + 2
    b3 = b + 3
    b4 = b + 4
    b5 = b + 5
    b6 = b + 6
    b7 = b + 7
    y0x0 = PB(b0, 0)
    y0x1 = PB(b0, 1)
    y0x2 = PB(b0, 2)
    y0x3 = PB(b0, 3)
    y0x4 = PB(b0, 4)
    y0x5 = PB(b0, 5)
    … (377 more lines like those above)
    y7x47 = PB(b7, 47)
    z0x0 = OM(b0)
    z0x1 = NL(b0)
    z0x2 = NN(b0)
    z0x3 = 2 * NX(0, b0)
    z0x4 = 2 * NX(1, b0)
    z0x5 = 2 * NX(2, b0)
    z1x0 = OM(b1)
    z1x1 = NL(b1)
    z1x2 = NN(b1)
    z1x3 = 2 * NX(0, b1)
    z1x4 = 2 * NX(1, b1)
    z1x5 = 2 * NX(2, b1)
    z2x0 = OM(b2)
    z2x1 = NL(b2)
    z2x2 = NN(b2)
    z2x3 = 2 * NX(0, b2)
    z2x4 = 2 * NX(1, b2)
    z2x5 = 2 * NX(2, b2)
    … (29 more lines like those above)
    z7x5 = 2 * NX(2, b7)
    def row(a: Nat) -> Nat:
        pz0 = (1 if sin(sin(sin(sin(sin(sin(sin(sin(sin(sin(sin(sin(sin(sin(sin… (the rest is unrolled code or a table)
# The unused pad and pz definitions only raise g++'s inlining limits, which speeds up tile.
def pad0(x: Real) -> Real:
    return sin(sin(sin(sin(sin(sin(sin(sin(sin(sin(sin(sin(sin(sin(sin(sin(sin(sin(sin(sin(sin(sin(sin(sin(sin(sin(sin(sin(sin(sin(x + 0))))))))))))))))))))))))))))))
# Left out here: 598 repetitive lines, which define pad1, pad2, pad3, pad4, pad5, pad6, pad7, pad8, pad9, pad10, pad11, pad12 and more.

def hh(l: Nat) -> Real:
    return 0.0115 * 2.0 ** l
kap = 1 / (0.00575 * 2147483648)
sc = kap / 2097152
def err(h: Real, e: Real, k: Real) -> Real:
    return 0.081 * (h ** 3 + e ** 3) * k ** 4 + 27.6 * ((h ** 2 + e ** 2) / 4) ** 2 * k ** 5
def ps(x: Nat) -> Real:
    return 0.00575 * (real(x) - 4096)
def key(l: Nat, x: Nat, y: Nat, z: Nat) -> Nat:
    return ((l * 8192 + x) * 8192 + y) * 8192 + z
def find(f: Nat, p: Nat, q: Nat) -> Nat:
    return p if f == 0 else find(f - 1, p + 2 ** (f - 1) if p + 2 ** (f - 1) < NK() * 1024 and key(NL(p + 2 ** (f - 1)), NX(0, p + 2 ** (f - 1)), NX(1, p + 2 ** (f - 1)), NX(2, p + 2 ** (f - 1))) <= q else p, q)
def CL(c: Nat) -> Nat:
    return IL(CV(0, c))
@table(NC(), 3)
def XL(c: Nat, k: Nat) -> Nat:
    return IX(CV(k, c))
@table(NC(), 3)
def XH(c: Nat, k: Nat) -> Nat:
    return XL(c, k) + 2 * 2 ** CL(c)
def knot(c: Nat, k: Nat, i: Nat) -> Nat:
    return XL(c, k) + 2 * 2 ** CL(c) * i - 2 ** CL(c)
@table(NC(), 3, 3, 3)
def ND(c: Nat, i: Nat, j: Nat, k: Nat) -> Nat:
    return find(20, 0, key(CL(c), knot(c, 0, i), knot(c, 1, j), knot(c, 2, k)))
def bc(p: Nat, n: Nat) -> Real:
    return (0.5 if n == 0 else -1 if n == 1 else 0.5) if p == 0 else (0.5 if n == 0 else 1 if n == 1 else -1) if p == 1 else (0 if n == 0 else 0 if n == 1 else 0.5)
@table(8, 3, NV(), 5)
def TM(g: Nat, k: Nat, v: Nat, n: Nat) -> Real:
    return gm(g, k, ps(IX(v)), ps(IX(v)) + hh(IL(v)), ps(IX(v)), n) / hh(IL(v)) ** n
@table(8, 3, NV(), 3, 3)
def TT(g: Nat, k: Nat, v: Nat, p: Nat, q: Nat) -> Real:
    return sum(bc(p, n) * bc(q, m) * TM(g, k, v, n + m) for n in range(3) for m in range(3))
def SS(a: Nat, b: Nat) -> Nat:
    return mu(PA(a, 0) + PB(b, 0)) + mu(PA(a, 1) + PB(b, 1)) + mu(PA(a, 2) + PB(b, 2)) + mu(PA(a, 3) + PB(b, 3)) + mu(PA(a, 4) + PB(b, 4)) + mu(PA(a, 5) + PB(b, 5)) + mu(PA(a, 6) + PB(b, 6)) + mu(PA(a, 7) + PB(b, 7)) + mu(PA(a, 8) + PB(b, 8)) + mu(PA(a, 9) + PB(b, 9)) + mu(PA(a, 10) + PB(b, 10)) + mu(PA(a, 11) + PB(b, 11)) + mu(PA(a, 12) + PB(b, 12)) + mu(PA(a, 13) + PB(b, 13)) + mu(PA(a, 14) + PB(b, 14)) + mu(PA(a, 15) + PB(b, 15)) + mu(PA(a, 16) + PB(b, 16)) + mu(PA(a, 17) + PB(b, 17)) + mu(PA(a, 18) + PB(b, 18)) + mu(PA(a, 19) + PB(b, 19)) + mu(PA(a, 20) + PB(b, 20)) + mu(PA(a, 21) + PB(b, 21)) + mu(PA(a, 22) + PB(b, 22)) + mu(PA(a, 23) + PB(b, 23)) + mu(PA(a, 24) + PB(b, 24)) + mu(PA(a, 25) + PB(b, 25)) + mu(PA(a, 26) + PB(b, 26)) + mu(PA(a, 27) + PB(b, 27)) + mu(PA(a, 28) + PB(b, 28)) + mu(PA(a, 29) + PB(b, 29)) + mu(PA(a, 30) + PB(b, 30)) + mu(PA(a, 31) + PB(b, 31)) + mu(PA(a, 32) + PB(b, 32)) + mu(PA(a, 33) + PB(b, 33)) + mu(PA(a, 34) + PB(b, 34)) + mu(PA(a, 35) + PB(b, 35)) + mu(PA(a, 36) + PB(b, 36)) + mu(PA(a, 37) + PB(b, 37)) + mu(PA(a, 38) + PB(b, 38)) + mu(PA(a, 39) + PB(b, 39)) + mu(PA(a, 40) + PB(b, 40)) + mu(PA(a, 41) + PB(b, 41)) + mu(PA(a, 42) + PB(b, 42)) + mu(PA(a, 43) + PB(b, 43)) + mu(PA(a, 44) + PB(b, 44)) + mu(PA(a, 45) + PB(b, 45)) + mu(PA(a, 46) + PB(b, 46)) + mu(PA(a, 47) + PB(b, 47))
@table(NK() * 1024)
def WI(a: Nat) -> Real:
    return real(OM(a)) + AA(a) - 1166432303488958464
@table(NK() * 1024)
def EA(a: Nat) -> Real:
    return 48 * WI(a) + AA(a) - 27021597764222976 + 48 * 17592186044416
def EE(a: Nat, b: Nat) -> Real:
    return EA(a) + AA(b) - SS(a, b)
def cell(c: Nat) -> Real:
    @table(3, 3, 3, 3, 3, 3)
    def E(i: Nat, p: Nat, j: Nat, q: Nat, k: Nat, r: Nat) -> Real:
        return EE(ND(c, i, j, k), ND(c, p, q, r))
    return sum(GQ(g) * sum(TT(g, 0, CV(0, c), i, p) * sum(TT(g, 1, CV(1, c), j, q) * sum(TT(g, 2, CV(2, c), k, r) * E(i, p, j, q, k, r) for k in range(3) for r in range(3)) for j in range(3) for q in range(3)) for i in range(3) for p in range(3)) for g in range(8))
assert all(NL(a) < 8 and WI(a) <= 17592186044416 for a in range(NK() * 1024))
assert all(CAP(8 * l + m) < 134217728 and (kap * CAP(8 * l + m)) ** 2 * (27 / 4 * (hh(l) + hh(m)) ** 2) <= 1 and all(kap + err(hh(l), hh(m), kap * (16384 * (j + 1))) <= kap * ER(8 * l + m, j) for j in range(CAP(8 * l + m) // 16384 + 1)) for l in range(8) for m in range(8))
assert all(IL(CV(k, c)) == CL(c) and BL(c // 512, k) <= XL(c, k) and XH(c, k) <= BH(c // 512, k) and 2 ** CL(c) <= XL(c, k) for c in range(NC()) for k in range(3))
assert all(ND(c, i, j, k) < NK() * 1024 and NL(ND(c, i, j, k)) == CL(c) and NX(0, ND(c, i, j, k)) == knot(c, 0, i) and NX(1, ND(c, i, j, k)) == knot(c, 1, j) and NX(2, ND(c, i, j, k)) == knot(c, 2, k) for c in range(NC()) for i in range(3) for j in range(3) for k in range(3))
assert all(((XH(c, 0) <= BL(g, 0) or BH(g, 0) <= XL(c, 0)) or (XH(c, 1) <= BL(g, 1) or BH(g, 1) <= XL(c, 1)) or (XH(c, 2) <= BL(g, 2) or BH(g, 2) <= XL(c, 2))) or all(c <= 512 * g + i or ((XH(c, 0) <= XL(512 * g + i, 0) or XH(512 * g + i, 0) <= XL(c, 0)) or (XH(c, 1) <= XL(512 * g + i, 1) or XH(512 * g + i, 1) <= XL(c, 1)) or (XH(c, 2) <= XL(512 * g + i, 2) or XH(512 * g + i, 2) <= XL(c, 2))) for i in range(512)) for c in range(NC()) for g in range(c // 512 + 1))
assert 126.65245 <= show(sc / 2 * sum(cell(c) for c in range(NC())) - 600 * (sc * 17592186044416))
assert all(tile(c, 8 * b) == 0 for c in range(NK()) for b in range((c + 1) * 128))
```

The certificate's arrays, by value or by size: LO: 6151; HI: 6151; NK = 291; NC = 214539; NV = 682; NB = 1536; NX: 3 × 297984; NL: 297984; CV: 3 × 214539; IX: 682; IL: 682; BC: 3072 × 4; BA: 96 × 3072; DW: 297984; ER: 64 × 8192; CAP: 64; BL: 420 × 3; BH: 420 × 3; RT: 25 × 3; AX: 3276800; CH: 6151 × 2; VG: 6151; VK: 6151; NI = 6151; CF0: 3276800; CF1: 3276800; CF2: 3276800.

The calls to `show` printed:

```text
[126.8100879146852350754947 +/- 1.32e-23]
[126.6524620584141929357031 +/- 3.41e-23]
```

## Proof

Comments that start with `-->` or `/->` are Lean's own output: what is new in the first goal and its hypotheses before the next tactic, apart from very long entries. In them, … is a subterm that hasn't changed since that goal or hypothesis was last shown.

```lean
section
open MeasureTheory Numerics
open Finset hiding box
noncomputable section
namespace Sol

def ev (L : List (ℝ × ℕ × ℕ × ℕ)) (a b c : ℕ → ℝ) : ℝ :=
  (L.map fun t => t.1 * (a t.2.1 * b t.2.2.1 * c t.2.2.2)).sum
lemma ev_nil (a b c) : ev [] a b c = 0 := rfl
lemma ev_cons (t L a b c) : ev (t::L) a b c = t.1 * (a t.2.1 * b t.2.2.1 * c t.2.2.2) + ev L a b c := rfl
def PL (n0 n1 n2 u B C : ℝ) : List (ℝ × ℕ × ℕ × ℕ) := [(C,6,0,0),
 (3*C,4,2,0),
 (3*C,4,0,2),
 (B,4,0,0),
 (-5*n0^3*u^3/2 + 3*n0*u^3/2,3,0,0),
 (3*C,2,4,0),
 (6*C,2,2,2),
 (2*B,2,2,0),
 (-15*n0^2*n1*u^3/2 + 3*n1*u^3/2,2,1,0),
 (3*C,2,0,4),
 (2*B,2,0,2),
 (-15*n0^2*n2*u^3/2 + 3*n2*u^3/2,2,0,1),
 (3*n0^2*u^2/2 - u^2/2,2,0,0),
 (-15*n0*n1^2*u^3/2 + 3*n0*u^3/2,1,2,0),
 (-15*n0*n1*n2*u^3,1,1,1),
 (3*n0*n1*u^2,1,1,0),
 (-15*n0*n2^2*u^3/2 + 3*n0*u^3/2,1,0,2),
 (3*n0*n2*u^2,1,0,1),
 (-n0*u,1,0,0),
 (C,0,6,0),
 (3*C,0,4,2),
 (B,0,4,0),
 (-5*n1^3*u^3/2 + 3*n1*u^3/2,0,3,0),
 (3*C,0,2,4),
 (2*B,0,2,2),
 (-15*n1^2*n2*u^3/2 + 3*n2*u^3/2,0,2,1),
 (3*n1^2*u^2/2 - u^2/2,0,2,0),
 (-15*n1*n2^2*u^3/2 + 3*n1*u^3/2,0,1,2),
 (3*n1*n2*u^2,0,1,1),
 (-n1*u,0,1,0),
 (C,0,0,6),
 (B,0,0,4),
 (-5*n2^3*u^3/2 + 3*n2*u^3/2,0,0,3),
 (3*n2^2*u^2/2 - u^2/2,0,0,2),
 (-n2*u,0,0,1),
 (1,0,0,0)]
def T3 (p q : ℝ) : ℝ := 1-p+(3*p^2-q)/2+(3*p*q-5*p^3)/2
lemma ev_pt (n0 n1 n2 u B C x y z : ℝ) : ev (PL n0 n1 n2 u B C) (x^·) (y^·) (z^·) =
    T3 (u*(n0*x+n1*y+n2*z)) (u^2*(x^2+y^2+z^2)) + B*(x^2+y^2+z^2)^2 + C*(x^2+y^2+z^2)^3 := by
  simp only [PL, ev_cons, ev_nil, T3]; ring
lemma ev_mom (n0 n1 n2 u B C : ℝ) {a b c : ℕ → ℝ} (a0 : a 0 = 1) (b0 : b 0 = 1) (c0 : c 0 = 1)
    (a1 : a 1 = 0) (b1 : b 1 = 0) (c1 : c 1 = 0) : ev (PL n0 n1 n2 u B C) a b c =
    1 + u^2*(a 2*(3*n0^2-1)+b 2*(3*n1^2-1)+c 2*(3*n2^2-1))/2
    + u^3*(a 3*((3*n0-5*n0^3)/2)+b 3*((3*n1-5*n1^3)/2)+c 3*((3*n2-5*n2^3)/2))
    + B*(a 4+b 4+c 4+2*(a 2*b 2+a 2*c 2+b 2*c 2))
    + C*(a 6+b 6+c 6+3*(a 4*(b 2+c 2)+b 4*(a 2+c 2)+c 4*(a 2+b 2))+6*(a 2*b 2*c 2)) := by
  simp only [PL, ev_cons, ev_nil, a0,b0,c0,a1,b1,c1]; ring

lemma tay0 {p q D : ℝ} (hD : 0 ≤ D) (e : D^2 = 1+2*p+q) (h : p^2 ≤ q) :
    ∃ t, 0 ≤ t ∧ q = (D-1)^2+t ∧ D*T3 p q + q^2 - 1 ≥
      t*(5*D*t^2+t*(-30*D^2+24*D+16)+8*(D-1)^2*(5*D+4))/16 := by
  have t : 0 ≤ q-(D-1)^2 := by
    have : 1+p ≤ D := le_of_sq_le_sq (by nlinarith) hD
    nlinarith
  · refine ⟨q-(D-1)^2, t, by ring, ?_⟩
    --> ⊢ D * T3 p q + q ^ 2 - 1 ≥ (q - (D - 1) ^ 2) * (5 * D * (q - (D - 1) ^ 2) ^ 2 + (q - (D - 1) ^ 2) * (-30 * D ^ 2 + 24 * D + 16) + 8 * (D - 1) ^ 2 * (5 * D + 4)) / 16
    obtain rfl : p = (D^2-1-q)/2 := by linarith
    --> ⊢ D * T3 ((D ^ 2 - 1 - q) / 2) q + q ^ 2 - 1 ≥ …
    unfold T3; /-> ⊢ D * (1 - (D ^ 2 - 1 - q) / 2 + (3 * ((D ^ 2 - 1 - q) / 2) ^ 2 - q) / 2 + (3 * ((D ^ 2 - 1 - q) / 2) * q - 5 * ((D ^ 2 - 1 - q) / 2) ^ 3) / 2) + q ^ 2 - 1 ≥ … -/ linarith [mul_nonneg t (mul_nonneg hD (sq_nonneg (D-1)))]
lemma tay1 {p q D : ℝ} (hD : 0 ≤ D) (e : D^2 = 1+2*p+q) (h : p^2 ≤ q) (hq : q ≤ 1) :
    1 ≤ D*T3 p q + q^2 := by
  obtain ⟨t,ht,h1,h2⟩ := tay0 hD e h
  --> t : ℝ;  ht : 0 ≤ t;  h1 : q = (D - 1) ^ 2 + t
  --> h2 : D * T3 p q + q ^ 2 - 1 ≥ t * (5 * D * t ^ 2 + t * (-30 * D ^ 2 + 24 * D + 16) + 8 * (D - 1) ^ 2 * (5 * D + 4)) / 16
  have : 0 ≤ 5*D*t^2+t*(-30*D^2+24*D+16)+8*(D-1)^2*(5*D+4) := by
    have h3 : 0 ≤ 1-(D-1)^2-t := by linarith
    have h4 : 0 ≤ 5*D*t^2+t*(10+(D-1)^2*40-36*(D-1)+ 40*(D-1)^2*D-38*(D-1)^2) := by
      have : 0 ≤ 10+(D-1)^2*40-36*(D-1)+ 40*(D-1)^2*D-38*(D-1)^2 := by
        rcases le_total D 1 with h|h
        --> h : D ≤ 1
        · nlinarith [mul_nonneg hD (sq_nonneg (D-1)), sq_nonneg (D-1)]
        --> h : 1 ≤ D
        · nlinarith [mul_nonneg (sub_nonneg.2 h) (sq_nonneg (D-1)), sq_nonneg (D-1.5)]
      positivity
    have h5 : 0 ≤ 1-t := by nlinarith [sq_nonneg (D-1)]
    have : 0 ≤ (1-t)*(8*(D-1)^2*(5*D+4)) := by positivity
    linarith
  linarith [mul_nonneg ht this]
lemma tay3 {p q D : ℝ} (hD : 0 ≤ D) (e : D^2 = 1+2*p+q) (h : p^2 ≤ q) :
    1 ≤ D*T3 p q + 3*q^2 := by
  obtain ⟨t,ht,h1,h2⟩ := tay0 hD e h
  --> t : ℝ;  ht : 0 ≤ t;  h1 : q = (D - 1) ^ 2 + t
  --> h2 : D * T3 p q + q ^ 2 - 1 ≥ t * (5 * D * t ^ 2 + t * (-30 * D ^ 2 + 24 * D + 16) + 8 * (D - 1) ^ 2 * (5 * D + 4)) / 16
  have : 0 ≤ t*(5*D*t^2+t*(-30*D^2+24*D+16)+8*(D-1)^2*(5*D+4))/16 + 2*((D-1)^2+t)^2 := by
    rcases le_total D 1 with h|h
    --> h : D ≤ 1
    · have : 0 ≤ -30*D^2+24*D+16 := by nlinarith
      positivity
    --> h : 1 ≤ D
    · obtain ⟨d,hd,rfl⟩ := exists_nonneg_add_of_le h
      --> d : ℝ;  hd : 0 ≤ d;  hD : 0 ≤ 1 + d;  e : (1 + d) ^ 2 = 1 + 2 * p + q;  h1 : q = (1 + d - 1) ^ 2 + t
      --> h2 : (1 + d) * T3 p q + q ^ 2 - 1 ≥ t * (5 * (1 + d) * t ^ 2 + t * (-30 * (1 + d) ^ 2 + 24 * (1 + d) + 16) + 8 * (1 + d - 1) ^ 2 * (5 * (1 + d) + 4)) / 16
      --> h : 1 ≤ 1 + d
      --> ⊢ 0 ≤ t * (5 * (1 + d) * t ^ 2 + t * (-30 * (1 + d) ^ 2 + 24 * (1 + d) + 16) + 8 * (1 + d - 1) ^ 2 * (5 * (1 + d) + 4)) / 16 + 2 * ((1 + d - 1) ^ 2 + t) ^ 2
      have a : 0 ≤ d*(5*(t-3.16*d)^2*(t+0.32*d)) := by positivity
      have b : 0 ≤ t*(5*(t-3.6*d)^2) := by positivity
      have c : 0 ≤ d^4 ∧ 0 ≤ t*d^3 ∧ 0 ≤ t*d^2 ∧ 0 ≤ t^2 := by refine ⟨?_,?_,?_,?_⟩ <;> positivity
      linarith [c.1,c.2.1,c.2.2.1,c.2.2.2]
  rw [← h1] at this; /-> this : 0 ≤ t * (5 * D * t ^ 2 + t * (-30 * D ^ 2 + 24 * D + 16) + 8 * (D - 1) ^ 2 * (5 * D + 4)) / 16 + 2 * q ^ 2 -/ linarith
lemma cs3 {a b c : ℝ} (h : a^2+b^2+c^2=1) (u x y z : ℝ) : (u*(a*x+b*y+c*z))^2 ≤ u^2*(x^2+y^2+z^2) := by
  rw [mul_pow]; apply mul_le_mul_of_nonneg_left _ (sq_nonneg _)
  --> ⊢ (a * x + b * y + c * z) ^ 2 ≤ x ^ 2 + y ^ 2 + z ^ 2
  have := congrArg (· * (x^2+y^2+z^2)) h
  --> this : (a ^ 2 + b ^ 2 + c ^ 2) * (x ^ 2 + y ^ 2 + z ^ 2) = 1 * (x ^ 2 + y ^ 2 + z ^ 2)
  linarith [sq_nonneg (a*y-b*x), sq_nonneg (a*z-c*x), sq_nonneg (b*z-c*y)]
lemma dist3 (x y : Space) : dist x y ^2 = (x 0-y 0)^2+(x 1-y 1)^2+(x 2-y 2)^2 := by
  simp [EuclideanSpace.dist_sq_eq, Fin.sum_univ_three, Real.dist_eq]

def ga (g k : ℕ) (x : ℝ) : ℝ := √(GA g/Real.pi) * Real.exp (-GA g*(x-GC g k)^2)
lemma GA_pos (g) : 0 < GA g := by unfold GA; /-> ⊢ 0 < if g = 0 then 34 else if g = 1 then 1.1 else if g = 2 then 0.57 else if g = 3 then 0.57 else if g = 4 then 25 else if g = 5 then 0.77 else if g = 6 then 34 else 1.1 -/ split_ifs <;> norm_num
lemma GQ_pos (g) : 0 < GQ g := by unfold GQ; /-> ⊢ 0 < ↑(if g = 0 then 2 else if g = 1 then 6 else if g = 2 then 1 else if g = 3 then 1 else if g = 4 then 2 else if g = 5 then 5 else if g = 6 then 2 else 6) -/ split_ifs <;> norm_num
lemma ga_nn (g k x) : 0 ≤ ga g k x := by unfold ga; /-> ⊢ 0 ≤ √(GA g / Real.pi) * Real.exp (-GA g * (x - GC g k) ^ 2) -/ positivity
@[fun_prop] lemma ga_c (g k) : Continuous (ga g k) := by unfold ga; /-> ⊢ Continuous fun x => √(GA g / Real.pi) * Real.exp (-GA g * (x - GC g k) ^ 2) -/ fun_prop
lemma ga_int (g k) : ∫ x, ga g k x = 1 := by
  unfold ga
  --> ⊢ ∫ (x : ℝ), √(GA g / Real.pi) * Real.exp (-GA g * (x - GC g k) ^ 2) = 1
  have := GA_pos g
  --> this : 0 < GA g
  rw [integral_const_mul, integral_sub_right_eq_self (fun x => Real.exp (-GA g*x^2)), integral_gaussian,
    ← Real.sqrt_mul (by positivity), Real.sqrt_eq_one]
  --> ⊢ GA g / Real.pi * (Real.pi / GA g) = 1
  field_simp
lemma ga_i (g k) : Integrable (ga g k) := integrable_of_integral_eq_one (ga_int g k)
lemma erf_d (x) : HasDerivAt Numerics.erf (2/√Real.pi*Real.exp (-x^2)) x := …  -- left out, as it's much like another proof
lemma prim_d {a : ℝ} (ha : 0 < a) (t c0 c1 c2 c3 c4 : ℝ) : HasDerivAt (fun t => prim a t c0 c1 c2 c3 c4)
    ((c0+c1*t+c2*t^2+c3*t^3+c4*t^4)*(√(a/Real.pi)*Real.exp (-a*t^2))) t := by
  have i := hasDerivAt_id' t
  --> i : HasDerivAt (fun x => x) 1 t
  have h1 := ((erf_d _).comp t (i.const_mul √a)).const_mul ((c0+c2/(2*a)+3*c4/(4*a*a))/2)
  --> h1 : HasDerivAt (fun y => (c0 + c2 / (2 * a) + 3 * c4 / (4 * a * a)) / 2 * (erf ∘ fun y => √a * y) y) ((c0 + c2 / (2 * a) + 3 * c4 / (4 * a * a)) / 2 * (2 / √Real.pi * Real.exp (-(√a * t) ^ 2) * (√a * 1))) t
  have h2 := ((((i.const_mul c2).const_add c1).fun_add (((hasDerivAt_pow 2 t).add_const (1/a)).const_mul c3)).fun_add
    (((hasDerivAt_pow 3 t).fun_add ((i.const_mul 3).div_const (2*a))).const_mul c4)).div_const (2*a)
  --> h2 : HasDerivAt (fun x => (c1 + c2 * x + c3 * (x ^ 2 + 1 / a) + c4 * (x ^ 3 + 3 * x / (2 * a))) / (2 * a)) ((c2 * 1 + c3 * (↑2 * t ^ (2 - 1)) + c4 * (↑3 * t ^ (3 - 1) + 3 * 1 / (2 * a))) / (2 * a)) t
  have h3 := (((hasDerivAt_pow 2 t).const_mul (-a)).exp).const_mul √(a/Real.pi)
  --> h3 : HasDerivAt (fun y => √(a / Real.pi) * Real.exp (-a * y ^ 2)) (√(a / Real.pi) * (Real.exp (-a * t ^ 2) * (-a * (↑2 * t ^ (2 - 1))))) t
  refine HasDerivAt.congr_deriv (h1.fun_sub (h2.fun_mul h3)) ?_
  simp only [mul_pow, Real.sq_sqrt ha.le, Real.sqrt_div ha.le, neg_mul]
  norm_num
  --> ⊢ (c0 + c2 / (2 * a) + 3 * c4 / (4 * a * a)) / 2 * (2 / √Real.pi * Real.exp (-(a * t ^ 2)) * √a) - ((c2 + c3 * (2 * t) + c4 * (3 * t ^ 2 + 3 / (2 * a))) / (2 * a) * (√a / √Real.pi * Real.exp (-(a * t ^ 2))) + -((c1 + c2 * t + c3 * (t ^ 2 + a⁻¹) + c4 * (t ^ 3 + 3 * t / (2 * a))) / (2 * a) * (√a / √Real.pi * (Real.exp (-(a * t ^ 2)) * (a * (2 * t)))))) = … * (√a / √Real.pi * Real.exp (-(a * t ^ 2)))
  field_simp; /-> ⊢ 2 * (a * (c0 * 2 * a + c2) * 4 + 2 * 3 * c4) - 4 * (2 * a * (c2 + 2 * t * c3) + 3 * c4 * (2 * a * t ^ 2 + 1) + -(2 * a * t * (2 * (a * (c1 + c2 * t) + c3 * (a * t ^ 2 + 1)) + c4 * t * (2 * a * t ^ 2 + 3)))) = 2 ^ 2 * a ^ 2 * 4 * (c0 + t * c1 + c2 * t ^ 2 + t ^ 3 * c3 + c4 * t ^ 4) -/ ring

def Has {α} [MeasureSpace α] (f : α → ℝ) (v : ℝ) : Prop := Integrable f ∧ ∫ x, f x = v
section
variable {α : Type} [MeasureSpace α] {f g : α → ℝ} {v w : ℝ}
lemma Has.cg (h : Has f v) (e : ∀ x, g x = f x) (e2 : w = v) : Has g w := by rwa [funext e, e2]
lemma Has.mul (h : Has f v) (c : ℝ) : Has (fun x => c*f x) (c*v) := ⟨h.1.const_mul c, by rw [integral_const_mul, h.2]⟩
lemma Has.add (h : Has f v) (k : Has g w) : Has (fun x => f x+g x) (v+w) := ⟨h.1.add k.1, by rw [integral_add h.1 k.1, h.2, k.2]⟩
lemma Has.sum {ι} (s : Finset ι) {f : ι → α → ℝ} {v : ι → ℝ} (h : ∀ i ∈ s, Has (f i) (v i)) :
    Has (fun x => ∑ i ∈ s, f i x) (∑ i ∈ s, v i) := …  -- left out, as it's much like another proof
lemma Has.lin (h : Has f v) (n : ∀ x, 0 ≤ f x) : ∫⁻ x, ENNReal.ofReal (f x) = ENNReal.ofReal v := by
  rw [← h.2, ofReal_integral_eq_lintegral_ofReal h.1 (ae_of_all _ n)]
end
lemma Has.p3 {f g h : ℝ → ℝ} {a b c} (hf : Has f a) (hg : Has g b) (hh : Has h c) :
    Has (fun x : Space => f (x 0)*g (x 1)*h (x 2)) (a*b*c) := …  -- left out, as it's proved elsewhere

def ind (a b x : ℝ) : ℝ := if a ≤ x ∧ x < b then 1 else 0
lemma ind_nn (a b x) : 0 ≤ ind a b x := by unfold ind; split_ifs <;> norm_num
@[fun_prop] lemma ind_m (a b) : Measurable (ind a b) := Measurable.ite measurableSet_Ico measurable_const measurable_const
lemma has_ind {a b : ℝ} (h : a ≤ b) {f : ℝ → ℝ} (hf : Continuous f) : Has (fun x => ind a b x * f x) (∫ x in a..b, f x) := by
  have : (fun x => ind a b x * f x) = (Set.Ico a b).indicator f := by ext x; simp [ind, Set.indicator]
  rw [this]; constructor
  · exact (integrable_indicator_iff measurableSet_Ico).2 (hf.integrableOn_Icc.mono_set Set.Ico_subset_Icc_self)
  · rw [integral_indicator measurableSet_Ico, intervalIntegral.integral_of_le h, integral_Ico_eq_integral_Ioc]
lemma has_gm (g k) {a b : ℝ} (h : a ≤ b) (p : ℝ) {n} (hn : n ≤ 4) :
    Has (fun x => ind a b x * (ga g k x*(x-p)^n)) (gm g k a b p n) := by
  refine (has_ind h (f := fun x => ga g k x*(x-p)^n) (by fun_prop)).cg (fun _ => rfl) (Eq.symm ?_)
  --> ⊢ ∫ (x : ℝ) in a..b, ga g k x * (x - p) ^ n = gm g k a b p n
  apply intervalIntegral.integral_eq_sub_of_hasDerivAt (f := fun x => pr (GA g) (x-GC g k) (GC g k-p) n)
  --> ⊢ ∀ x ∈ Set.uIcc a b, HasDerivAt (fun x => pr (GA g) (x - GC g k) (GC g k - p) n) (ga g k x * (x - p) ^ n) x
  · intro x _
    --> x : ℝ;  a✝ : x ∈ Set.uIcc a b
    refine HasDerivAt.congr_deriv ((prim_d (GA_pos g) _ _ _ _ _ _).comp_sub_const x (GC g k)) ?_
    --> ⊢ (co (GC g k - p) n 0 + co (GC g k - p) n 1 * (x - GC g k) + co (GC g k - p) n 2 * (x - GC g k) ^ 2 + co (GC g k - p) n 3 * (x - GC g k) ^ 3 + co (GC g k - p) n 4 * (x - GC g k) ^ 4) * (√(GA g / Real.pi) * Real.exp (-GA g * (x - GC g k) ^ 2)) = ga g k x * (x - p) ^ n
    unfold ga co
    --> ⊢ (↑(n.choose 0) * (GC g k - p) ^ (n - 0) + ↑(n.choose 1) * (GC g k - p) ^ (n - 1) * (x - GC g k) + ↑(n.choose 2) * (GC g k - p) ^ (n - 2) * (x - GC g k) ^ 2 + ↑(n.choose 3) * (GC g k - p) ^ (n - 3) * (x - GC g k) ^ 3 + ↑(n.choose 4) * (GC g k - p) ^ (n - 4) * (x - GC g k) ^ 4) * … = √(GA g / Real.pi) * Real.exp (-GA g * (x - GC g k) ^ 2) * (x - p) ^ n
    rw [mul_comm]; congr 1
    --> ⊢ … + … = (x - p) ^ n
    interval_cases n <;> norm_num [Nat.choose] <;> ring
  --> ⊢ IntervalIntegrable (fun y => ga g k y * (y - p) ^ n) volume a b
  · exact Continuous.intervalIntegrable (by fun_prop) _ _

def G3 (g : ℕ) (x : Space) : ℝ := GQ g*(ga g 0 (x 0)*ga g 1 (x 1)*ga g 2 (x 2))
def rho (x : Space) : ℝ := ∑ g ∈ range 8, G3 g x
lemma G3_nn (g x) : 0 ≤ G3 g x := mul_nonneg (GQ_pos g).le (mul_nonneg (mul_nonneg (ga_nn ..) (ga_nn ..)) (ga_nn ..))
lemma rho_nn (x) : 0 ≤ rho x := sum_nonneg fun _ _ => G3_nn ..
@[fun_prop] lemma rho_m : Measurable rho := by unfold rho G3; /-> ⊢ Measurable fun x => ∑ g ∈ range 8, GQ g * (ga g 0 (x.ofLp 0) * ga g 1 (x.ofLp 1) * ga g 2 (x.ofLp 2)) -/ fun_prop
lemma rho_eq : modelDensity shells = rho := by
  ext x
  --> x : Space  ⊢ modelDensity shells x = rho x
  have : ∀ g, G3 g x = GQ g*√(GA g/Real.pi)^3*Real.exp (-GA g*‖x- !₂[GC g 0,GC g 1,GC g 2]‖^2) := by
    intro g
    --> g : ℕ
    rw [← dist_eq_norm, dist3]
    --> ⊢ G3 g x = GQ g * √(GA g / Real.pi) ^ 3 * Real.exp (-GA g * ((x.ofLp 0 - !₂[GC g 0, GC g 1, GC g 2].ofLp 0) ^ 2 + (x.ofLp 1 - !₂[GC g 0, GC g 1, GC g 2].ofLp 1) ^ 2 + (x.ofLp 2 - !₂[GC g 0, GC g 1, GC g 2].ofLp 2) ^ 2))
    simp [G3, ga, mul_add, Real.exp_add]; /-> ⊢ GQ g * (√(GA g / Real.pi) * Real.exp (-(GA g * (x.ofLp 0 - GC g 0) ^ 2)) * (√(GA g / Real.pi) * Real.exp (-(GA g * (x.ofLp 1 - GC g 1) ^ 2))) * (√(GA g / Real.pi) * Real.exp (-(GA g * (x.ofLp 2 - GC g 2) ^ 2)))) = GQ g * √(GA g / Real.pi) ^ 3 * (Real.exp (-(GA g * (x.ofLp 0 - GC g 0) ^ 2)) * Real.exp (-(GA g * (x.ofLp 1 - GC g 1) ^ 2)) * Real.exp (-(GA g * (x.ofLp 2 - GC g 2) ^ 2))) -/ ring
  have s : shells = (List.range 8).map fun g => (GQ g, GA g, !₂[GC g 0,GC g 1,GC g 2]) := by
    simp [shells, List.range_succ, GQ, GA, GC]
  simp only [rho, this, modelDensity, s, List.map_map]
  --> ⊢ (List.map ((fun s => s.1 * √(s.2.1 / Real.pi) ^ 3 * Real.exp (-s.2.1 * ‖x - s.2.2‖ ^ 2)) ∘ fun g => (GQ g, GA g, !₂[GC g 0, GC g 1, GC g 2])) (List.range 8)).sum = ∑ x_1 ∈ range 8, GQ x_1 * √(GA x_1 / Real.pi) ^ 3 * Real.exp (-GA x_1 * ‖x - !₂[GC x_1 0, GC x_1 1, GC x_1 2]‖ ^ 2)
  rfl
lemma rho_has : Has rho 25 := by
  have h (g k) : Has (ga g k) 1 := ⟨ga_i g k, ga_int g k⟩
  refine (Has.sum (range 8) fun g _ => ((h g 0).p3 (h g 1) (h g 2)).mul (GQ g)).cg (fun _ => rfl) ?_
  --> ⊢ 25 = ∑ i ∈ range 8, GQ i * (1 * 1 * 1)
  norm_num [sum_range_succ, GQ]
def wd (f : Space → ℝ) : Measure Space := volume.withDensity fun x => ENNReal.ofReal (f x)
def Cst (x : Fin 25 → Space) : ENNReal := ∑ i, ∑ j ∈ Finset.Iio i, (edist (x i) (x j))⁻¹
def Adm (P : Measure (Fin 25 → Space)) : Prop := ∀ i, P.map (fun x => x i) = wd (fun x => rho x/25)
lemma tri {M} [AddCommMonoid M] {n} (f : Fin n → Fin n → M) (h : ∀ i j, f i j = f j i) :
    (∑ i, ∑ j ∈ Iio i, f i j) + (∑ i, ∑ j ∈ Iio i, f i j) = ∑ i, ∑ j, if i = j then 0 else f i j := by
  have : ∀ i, ∑ j ∈ Iio i, f i j = ∑ j, if j < i then f i j else 0 := by
    intro i; rw [← sum_filter]; congr 1; ext; /-> i a✝ : Fin n  ⊢ a✝ ∈ Iio i ↔ a✝ ∈ {a | a < i} -/ simp
  simp only [this]
  --> ⊢ ((∑ x, ∑ j, if j < x then f x j else 0) + ∑ x, ∑ j, if j < x then f x j else 0) = …
  nth_rw 2 [sum_comm]
  --> ⊢ (… + ∑ y, ∑ x, if y < x then f x y else 0) = …
  simp only [← sum_add_distrib]
  --> ⊢ ∑ x, ∑ x_1, ((if x_1 < x then f x x_1 else 0) + if x < x_1 then f x_1 x else 0) = …
  refine sum_congr rfl fun i _ => sum_congr rfl fun j _ => ?_
  --> i : Fin n;  x✝¹ : i ∈ univ;  j : Fin n;  x✝ : j ∈ univ
  --> ⊢ ((if j < i then f i j else 0) + if i < j then f j i else 0) = if i = j then 0 else f i j
  rcases lt_trichotomy i j with k|k|k
  --> k : i < j
  · simp [k, k.ne, k.not_gt, h i j]
  --> k : i = j
  · simp [k]
  --> k : j < i
  · simp [k, k.ne', k.not_gt]
end Sol
end
end
section
open MeasureTheory Numerics
open Finset hiding box
noncomputable section
namespace Sol
open ENNReal (ofReal)

def DD (m n : Measure Space) : ENNReal := ∫⁻ p : Space × Space, (edist p.1 p.2)⁻¹ ∂m.prod n
lemma DD_symm (m n : Measure Space) [SFinite m] [SFinite n] : DD m n = DD n m := by
  unfold DD; rw [← lintegral_prod_swap]; /-> ⊢ ∫⁻ (z : Space × Space), (edist z.swap.1 z.swap.2)⁻¹ ∂n.prod m = ∫⁻ (p : Space × Space), (edist p.1 p.2)⁻¹ ∂n.prod m -/ simp [edist_comm]
instance (f) : SFinite (wd f) := by unfold wd; infer_instance
lemma cst_pi (m : Fin 25 → Measure Space) [∀ i, IsProbabilityMeasure (m i)] :
    ∫⁻ x, Cst x ∂Measure.pi m = ∑ i, ∑ j ∈ Iio i, DD (m i) (m j) := by
  unfold Cst
  --> ⊢ ∫⁻ (x : Fin 25 → Space), ∑ i, ∑ j < i, (edist (x i) (x j))⁻¹ ∂Measure.pi m = ∑ i, ∑ j < i, DD (m i) (m j)
  rw [lintegral_finset_sum _ (by intros; /-> b✝ : Fin 25;  a✝ : b✝ ∈ univ  ⊢ Measurable fun x => ∑ j < b✝, (edist (x b✝) (x j))⁻¹ -/ fun_prop)]
  --> ⊢ ∑ b, ∫⁻ (a : Fin 25 → Space), ∑ j < b, (edist (a b) (a j))⁻¹ ∂Measure.pi m = ∑ i, ∑ j < i, DD (m i) (m j)
  refine sum_congr rfl fun i _ => ?_
  --> i : Fin 25;  x✝ : i ∈ univ
  --> ⊢ ∫⁻ (a : Fin 25 → Space), ∑ j < i, (edist (a i) (a j))⁻¹ ∂Measure.pi m = ∑ j < i, DD (m i) (m j)
  rw [lintegral_finset_sum _ (by intros; /-> a✝ : b✝ ∈ Iio i  ⊢ Measurable fun a => (edist (a i) (a b✝))⁻¹ -/ fun_prop)]
  --> ⊢ ∑ b < i, ∫⁻ (a : Fin 25 → Space), (edist (a i) (a b))⁻¹ ∂Measure.pi m = ∑ j < i, DD (m i) (m j)
  refine sum_congr rfl fun j hj => ?_
  --> j : Fin 25;  hj : j ∈ Iio i
  --> ⊢ ∫⁻ (a : Fin 25 → Space), (edist (a i) (a j))⁻¹ ∂Measure.pi m = DD (m i) (m j)
  have h := (ProbabilityTheory.iIndepFun_pi (μ := m) (X := fun _ => id) (fun _ => aemeasurable_id)).indepFun (mem_Iio.1 hj).ne'
  --> h : ProbabilityTheory.IndepFun (fun ω => id (ω i)) (fun ω => id (ω j)) (Measure.pi m)
  have h2 := (ProbabilityTheory.indepFun_iff_map_prod_eq_prod_map_map (measurable_pi_apply i).aemeasurable (measurable_pi_apply j).aemeasurable).1 h
  --> h2 : Measure.map (fun ω => (ω i, ω j)) (Measure.pi m) = (Measure.map (fun f => f i) (Measure.pi m)).prod (Measure.map (fun f => f j) (Measure.pi m))
  rw [(measurePreserving_eval m i).map_eq, (measurePreserving_eval m j).map_eq] at h2
  --> h2 : Measure.map (fun ω => (ω i, ω j)) (Measure.pi m) = (m i).prod (m j)
  rw [DD, ← h2, lintegral_map (by fun_prop) (by fun_prop)]
lemma cst_shift (m : Fin 25 → Measure Space) [∀ i, IsProbabilityMeasure (m i)] (s : Fin 25) :
    ∫⁻ x, Cst x ∂Measure.pi (fun i => m (i+s)) = ∑ i, ∑ j ∈ Iio i, DD (m i) (m j) := by
  rw [cst_pi, ← ENNReal.mul_right_inj (a := 2) (by simp) (by simp), two_mul, two_mul,
    tri _ (fun _ _ => DD_symm _ _), tri _ (fun _ _ => DD_symm _ _)]
  --> ⊢ (∑ i, ∑ j, if i = j then 0 else DD (m (i + s)) (m (j + s))) = ∑ i, ∑ j, if i = j then 0 else DD (m i) (m j)
  refine Fintype.sum_equiv (Equiv.addRight s) _ _ fun i => Fintype.sum_equiv (Equiv.addRight s) _ _ fun j => ?_
  --> i j : Fin 25
  --> ⊢ (if i = j then 0 else DD (m (i + s)) (m (j + s))) = if (Equiv.addRight s) i = (Equiv.addRight s) j then 0 else DD (m ((Equiv.addRight s) i)) (m ((Equiv.addRight s) j))
  simp
lemma wd_prob {f} (h : Has f 1) (n : ∀ x, 0 ≤ f x) : IsProbabilityMeasure (wd f) :=
  ⟨by simp [wd, h.lin n]⟩

lemma pot {f : Space → ℝ} [IsProbabilityMeasure (wd f)] {M r : ℝ} (hM : 0 < M) (hr : 0 < r) (h : ∀ x, f x ≤ M) (x : Space) :
    ∫⁻ y, (edist x y)⁻¹ ∂wd f ≤ ofReal (1/r+ 12*M*r^2) := by
  have b : ∀ y, y ≠ x → (edist x y)⁻¹ ≤ ofReal (1/r) + ∑' n : ℕ, (Metric.closedBall x (r/2^n)).indicator (fun _ => ofReal (2^(n+1)/r)) y := by
    intro y hy
    --> y : Space;  hy : y ≠ x
    have d : 0 < dist x y := dist_pos.2 hy.symm
    rw [edist_dist, ← ENNReal.ofReal_inv_of_pos d]
    --> ⊢ ofReal (dist x y)⁻¹ ≤ …
    rcases le_total r (dist x y) with k|k
    --> k : r ≤ dist x y
    · exact le_add_right (ENNReal.ofReal_le_ofReal (by rw [one_div]; /-> ⊢ (dist x y)⁻¹ ≤ r⁻¹ -/ gcongr))
    --> k : dist x y ≤ r
    · obtain ⟨n,h1,h2⟩ := exists_nat_pow_near ((one_le_div d).2 k) one_lt_two
      --> n : ℕ;  h1 : 2 ^ n ≤ r / dist x y;  h2 : r / dist x y < 2 ^ (n + 1)
      refine le_add_left (le_trans ?_ (ENNReal.le_tsum n))
      --> ⊢ ofReal (dist x y)⁻¹ ≤ (Metric.closedBall x (r / 2 ^ n)).indicator (fun x => ofReal (2 ^ (n + 1) / r)) y
      rw [Set.indicator_of_mem]
      --> ⊢ ofReal (dist x y)⁻¹ ≤ ofReal (2 ^ (n + 1) / r)
      · apply ENNReal.ofReal_le_ofReal; rw [le_div_iff₀ hr, inv_mul_eq_div]; /-> ⊢ r / dist x y ≤ 2 ^ (n + 1) -/ exact h2.le
      --> ⊢ y ∈ Metric.closedBall x (r / 2 ^ n)
      · rw [Metric.mem_closedBall, dist_comm, le_div_iff₀ (by positivity)]; rw [le_div_iff₀ d] at h1; /-> h1 : 2 ^ n * dist x y ≤ r  ⊢ dist x y * 2 ^ n ≤ r -/ linarith
  --> b : ∀ (y : Space), y ≠ x → (edist x y)⁻¹ ≤ ofReal (1 / r) + ∑' (n : ℕ), (Metric.closedBall x (r / 2 ^ n)).indicator (fun x => ofReal (2 ^ (n + 1) / r)) y
  have ae : ∀ᵐ y ∂wd f, y ≠ x := (withDensity_absolutelyContinuous _ _).ae_le (Measure.ae_ne volume x)
  refine (lintegral_mono_ae (ae.mono b)).trans ?_
  --> ⊢ ∫⁻ (a : Space), ofReal (1 / r) + ∑' (n : ℕ), (Metric.closedBall x (r / 2 ^ n)).indicator (fun x => ofReal (2 ^ (n + 1) / r)) a ∂wd f ≤ ofReal (1 / r + 12 * M * r ^ 2)
  rw [lintegral_add_left measurable_const, lintegral_tsum fun n => (measurable_const.indicator measurableSet_closedBall).aemeasurable,
    ENNReal.ofReal_add (by positivity) (by positivity)]
  --> ⊢ ∫⁻ (a : Space), ofReal (1 / r) ∂wd f + ∑' (i : ℕ), ∫⁻ (a : Space), (Metric.closedBall x (r / 2 ^ i)).indicator (fun x => ofReal (2 ^ (i + 1) / r)) a ∂wd f ≤ ofReal (1 / r) + ofReal (12 * M * r ^ 2)
  refine add_le_add (by simp) ?_
  --> ⊢ … ≤ ofReal (12 * M * r ^ 2)
  have s := (hasSum_geometric_of_lt_one (r := 1/4) (by norm_num) (by norm_num)).mul_left (9*M*r^2)
  --> s : HasSum (fun i => 9 * M * r ^ 2 * (1 / 4) ^ i) (9 * M * r ^ 2 * (1 - 1 / 4)⁻¹)
  rw [show 12*M*r^2 = 9*M*r^2*(1-1/4)⁻¹ by ring, ← s.tsum_eq, ENNReal.ofReal_tsum_of_nonneg (fun _ => by positivity) s.summable]
  --> ⊢ … ≤ ∑' (n : ℕ), ofReal (9 * M * r ^ 2 * (1 / 4) ^ n)
  refine ENNReal.tsum_le_tsum fun n => ?_
  --> n : ℕ
  --> ⊢ ∫⁻ (a : Space), (Metric.closedBall x (r / 2 ^ n)).indicator (fun x => ofReal (2 ^ (n + 1) / r)) a ∂wd f ≤ …
  rw [lintegral_indicator_const measurableSet_closedBall, wd, withDensity_apply _ measurableSet_closedBall]
  --> ⊢ ofReal (2 ^ (n + 1) / r) * ∫⁻ (a : Space) in Metric.closedBall x (r / 2 ^ n), ofReal (f a) ≤ …
  refine (mul_le_mul' le_rfl (lintegral_mono fun y => ENNReal.ofReal_le_ofReal (h y))).trans ?_
  --> ⊢ ofReal (2 ^ (n + 1) / r) * ∫⁻ (a : Space) in Metric.closedBall x (r / 2 ^ n), ofReal M ≤ …
  rw [setLIntegral_const, EuclideanSpace.volume_closedBall_fin_three, ← ENNReal.ofReal_pow (by positivity),
    ← ENNReal.ofReal_mul (by positivity), ← ENNReal.ofReal_mul (by positivity), ← ENNReal.ofReal_mul (by positivity)]
  --> ⊢ ofReal (2 ^ (n + 1) / r * (M * ((r / 2 ^ n) ^ 3 * (Real.pi * 4 / 3)))) ≤ ofReal (9 * M * r ^ 2 * (1 / 4) ^ n)
  apply ENNReal.ofReal_le_ofReal
  --> ⊢ 2 ^ (n + 1) / r * (M * ((r / 2 ^ n) ^ 3 * (Real.pi * 4 / 3))) ≤ 9 * M * r ^ 2 * (1 / 4) ^ n
  rw [show (1/4:ℝ)^n = 1/(2^n)^2 by rw [← pow_mul, mul_comm, pow_mul, one_div_pow]; norm_num, pow_succ]
  --> ⊢ 2 ^ n * 2 / r * (M * ((r / 2 ^ n) ^ 3 * (Real.pi * 4 / 3))) ≤ 9 * M * r ^ 2 * (1 / (2 ^ n) ^ 2)
  field_simp; /-> ⊢ 2 * Real.pi * 4 ≤ 3 * 9 -/ linarith [Real.pi_lt_d2]

lemma rho_le (x) : rho x ≤ 900 := by
  have h (g k t) : ga g k t ≤ 3.3 := by
    have a := GA_pos g
    --> a : 0 < GA g
    have b : GA g ≤ 34 := by unfold GA; /-> ⊢ (if g = 0 then 34 else if g = 1 then 1.1 else if g = 2 then 0.57 else if g = 3 then 0.57 else if g = 4 then 25 else if g = 5 then 0.77 else if g = 6 then 34 else 1.1) ≤ 34 -/ split_ifs <;> norm_num
    refine (mul_le_of_le_one_right (Real.sqrt_nonneg _) (Real.exp_le_one_iff.2 (by nlinarith [sq_nonneg (t-GC g k)]))).trans ?_
    --> ⊢ √(GA g / Real.pi) ≤ 3.3
    rw [Real.sqrt_le_left (by norm_num), div_le_iff₀ Real.pi_pos]; /-> ⊢ GA g ≤ 3.3 ^ 2 * Real.pi -/ linarith [Real.pi_gt_d2]
  have : rho x ≤ ∑ g ∈ range 8, GQ g*(3.3*3.3*3.3) := sum_le_sum fun g _ =>
    mul_le_mul_of_nonneg_left (mul_le_mul (mul_le_mul (h ..) (h ..) (ga_nn ..) (by norm_num)) (h ..) (ga_nn ..) (by norm_num)) (GQ_pos g).le
  refine this.trans ?_
  --> ⊢ ∑ g ∈ range 8, GQ g * (3.3 * 3.3 * 3.3) ≤ 900
  norm_num [sum_range_succ, GQ]

lemma plan {K : ℕ} (hK : 0 < K) (f : ℕ → Fin 25 → Space → ℝ) (hm : ∀ c i, Measurable (f c i))
    (hn : ∀ c < K, ∀ i x, 0 ≤ f c i x) (h1 : ∀ c < K, ∀ i, Has (f c i) 1)
    (hle : ∀ x, 0.99999999999/K * ∑ c ∈ range K, ∑ i, f c i x ≤ rho x) {U : ℝ} (hU : 0 ≤ U)
    (hc : ∑ c ∈ range K, ∑ i, ∑ j ∈ Iio i, DD (wd (f c i)) (wd (f c j)) ≤ ofReal (K*U)) :
    ∃ P, Adm P ∧ ∫⁻ x, Cst x ∂P ≤ ofReal (U+0.00021) := by
  have hK' : (0:ℝ) < K := by exact_mod_cast hK
  let w : ℝ := 0.99999999999/K/25
  have hw : 0 ≤ w := by positivity
  let r : Space → ℝ := fun x => 4e9*(rho x + -(0.99999999999/K) * ∑ c ∈ range K, ∑ i, f c i x)
  have sn (x) : 0 ≤ ∑ c ∈ range K, ∑ i, f c i x := sum_nonneg fun c h => sum_nonneg fun i _ => hn c (mem_range.1 h) i x
  have rn (x) : 0 ≤ r x := by have := hle x; simp only [r]; /-> this : 0.99999999999 / ↑K * ∑ c ∈ range K, ∑ i, f c i x ≤ rho x  ⊢ 0 ≤ 4e9 * (rho x + -(0.99999999999 / ↑K) * ∑ c ∈ range K, ∑ i, f c i x) -/ linarith
  have r1 : Has r 1 := ((rho_has.add ((Has.sum (range K) fun c h => Has.sum univ fun i _ => h1 c (mem_range.1 h) i).mul (-(0.99999999999/K)))).mul 4e9).cg (fun _ => rfl) (by simp; field_simp; /-> ⊢ 1 = 4e9 * 25 * (1 + -0.99999999999) -/ norm_num)
  have := wd_prob r1 rn
  --> this : IsProbabilityMeasure (wd r)
  have pp (c) (h : c ∈ range K) (i) := wd_prob (h1 c (mem_range.1 h) i) (hn c (mem_range.1 h) i)
  --> pp : ∀ c ∈ range K, ∀ (i : Fin 25), IsProbabilityMeasure (wd (f c i))
  refine ⟨ofReal w • ∑ c ∈ range K, ∑ s : Fin 25, Measure.pi (fun i => wd (f c (i+s))) + ofReal 1e-11 • Measure.pi fun _ => wd r, ?_, ?_⟩
  --> ⊢ Adm ((ofReal w • ∑ c ∈ range K, ∑ s, Measure.pi fun i => wd (f c (i + s))) + ofReal 1e-11 • Measure.pi fun x => wd r)
  · intro i
    --> i : Fin 25  ⊢ Measure.map (fun x => x i) … = wd fun x => rho x / 25
    ext t ht
    --> t : Set Space;  ht : MeasurableSet t  ⊢ (Measure.map (fun x => x i) …) t = (wd fun x => rho x / 25) t
    rw [Measure.map_apply (measurable_pi_apply i) ht]
    --> ⊢ … ((fun f => f i) ⁻¹' t) = (wd fun x => rho x / 25) t
    have e (m : Fin 25 → Measure Space) (_ : ∀ i, IsProbabilityMeasure (m i)) : Measure.pi m ((fun x => x i) ⁻¹' t) = m i t :=
      (measurePreserving_eval m i).measure_preimage ht.nullMeasurableSet
    simp only [Measure.add_apply, Measure.smul_apply, Measure.finset_sum_apply, smul_eq_mul]
    --> ⊢ ofReal w * ∑ x ∈ range K, ∑ i_1, (Measure.pi fun i => wd (f x (i + i_1))) ((fun f => f i) ⁻¹' t) + ofReal 1e-11 * (Measure.pi fun x => wd r) ((fun f => f i) ⁻¹' t) = (wd fun x => rho x / 25) t
    rw [e (fun _ => wd r) (fun _ => this), sum_congr rfl (g := fun c => ∫⁻ x in t, ofReal (∑ j, f c j x))]
    --> ⊢ (ofReal w * ∑ c ∈ range K, ∫⁻ (x : Space) in t, ofReal (∑ j, f c j x)) + ofReal 1e-11 * (wd r) t = (wd fun x => rho x / 25) t
    · rw [← lintegral_finset_sum _ (by intros; fun_prop), wd, wd, withDensity_apply _ ht, withDensity_apply _ ht,
        ← lintegral_const_mul' _ _ (by simp), ← lintegral_const_mul' _ _ (by simp), ← lintegral_add_left (by fun_prop)]
      --> ⊢ ∫⁻ (a : Space) in t, ofReal w * ∑ b ∈ range K, ofReal (∑ j, f b j a) + ofReal 1e-11 * ofReal (r a) = ∫⁻ (a : Space) in t, ofReal (rho a / 25) ∂volume
      congr 1; ext x
      --> x : Space
      --> ⊢ ofReal w * ∑ b ∈ range K, ofReal (∑ j, f b j x) + ofReal 1e-11 * ofReal (r x) = ofReal (rho x / 25)
      rw [← ENNReal.ofReal_sum_of_nonneg fun c h => sum_nonneg fun i _ => hn c (mem_range.1 h) i x,
        ← ENNReal.ofReal_mul hw, ← ENNReal.ofReal_mul (by norm_num), ← ENNReal.ofReal_add (mul_nonneg hw (sn x)) (mul_nonneg (by norm_num) (rn x))]
      --> ⊢ ofReal (w * ∑ c ∈ range K, ∑ i, f c i x + 1e-11 * r x) = ofReal (rho x / 25)
      congr 1; simp only [w, r]; /-> ⊢ 0.99999999999 / ↑K / 25 * ∑ c ∈ range K, ∑ i, f c i x + 1e-11 * (4e9 * (rho x + -(0.99999999999 / ↑K) * ∑ c ∈ range K, ∑ i, f c i x)) = rho x / 25 -/ ring
    --> ⊢ ∀ x ∈ range K, … = ∫⁻ (x_1 : Space) in t, ofReal (∑ j, f x j x_1)
    · intro c h
      --> c : ℕ;  h : c ∈ range K
      --> ⊢ ∑ i_1, (Measure.pi fun i => wd (f c (i + i_1))) ((fun f => f i) ⁻¹' t) = ∫⁻ (x : Space) in t, ofReal (∑ j, f c j x)
      simp only [fun x => ENNReal.ofReal_sum_of_nonneg (s := univ) fun i _ => hn c (mem_range.1 h) i x]
      --> ⊢ … = ∫⁻ (x : Space) in t, ∑ i, ofReal (f c i x)
      rw [lintegral_finset_sum _ (by intros; /-> a✝ : b✝ ∈ univ  ⊢ Measurable fun x => ofReal (f c b✝ x) -/ fun_prop)]
      --> ⊢ … = ∑ b, ∫⁻ (a : Space) in t, ofReal (f c b a)
      refine Fintype.sum_equiv (Equiv.addLeft i) _ _ fun s => ?_
      --> s : Fin 25
      --> ⊢ (Measure.pi fun i => wd (f c (i + s))) ((fun f => f i) ⁻¹' t) = ∫⁻ (a : Space) in t, ofReal (f c ((Equiv.addLeft i) s) a)
      rw [e _ fun _ => pp c h _]; /-> ⊢ (wd (f c (i + s))) t = ∫⁻ (a : Space) in t, ofReal (f c ((Equiv.addLeft i) s) a) -/ exact withDensity_apply _ ht
  --> ⊢ ∫⁻ (x : Fin 25 → Space), Cst x ∂((ofReal w • ∑ c ∈ range K, ∑ s, Measure.pi fun i => wd (f c (i + s))) + ofReal 1e-11 • Measure.pi fun x => wd r) ≤ ofReal (U + 21e-5)
  · simp only [lintegral_add_measure, lintegral_smul_measure, lintegral_finset_sum_measure, smul_eq_mul]
    --> ⊢ ((ofReal w * ∑ x ∈ range K, ∑ i, ∫⁻ (x : Fin 25 → Space), Cst x ∂Measure.pi fun i_1 => wd (f x (i_1 + i))) + ofReal 1e-11 * ∫⁻ (x : Fin 25 → Space), Cst x ∂Measure.pi fun x => wd r) ≤ ofReal (U + 21e-5)
    rw [ENNReal.ofReal_add hU (by norm_num)]
    --> ⊢ … ≤ ofReal U + ofReal 21e-5
    apply add_le_add
    --> ⊢ … ≤ ofReal U
    · rw [sum_congr rfl (g := fun c => ofReal 25 * ∑ i, ∑ j ∈ Iio i, DD (wd (f c i)) (wd (f c j)))]
      --> ⊢ ofReal w * ∑ c ∈ range K, ofReal 25 * ∑ i, ∑ j < i, DD (wd (f c i)) (wd (f c j)) ≤ ofReal U
      · rw [← mul_sum]; grw [hc]
        --> ⊢ ofReal w * (ofReal 25 * ofReal (↑K * U)) ≤ ofReal U
        rw [← ENNReal.ofReal_mul (by norm_num), ← ENNReal.ofReal_mul hw]
        --> ⊢ ofReal (w * (25 * (↑K * U))) ≤ ofReal U
        apply ENNReal.ofReal_le_ofReal; simp only [w]; field_simp; /-> ⊢ 0.99999999999 * U ≤ U -/ linarith
      --> ⊢ ∀ x ∈ range K, (∑ i, …) = ofReal 25 * ∑ i, ∑ j < i, DD (wd (f x i)) (wd (f x j))
      · intro c h; have := pp c h
        --> c : ℕ;  h : c ∈ range K;  this : ∀ (i : Fin 25), IsProbabilityMeasure (wd (f c i))
        --> ⊢ (∑ i, ∫⁻ (x : Fin 25 → Space), Cst x ∂Measure.pi fun i_1 => wd (f c (i_1 + i))) = ofReal 25 * ∑ i, ∑ j < i, DD (wd (f c i)) (wd (f c j))
        simp [cst_shift (fun i => wd (f c i))]
    --> ⊢ (ofReal 1e-11 * ∫⁻ (x : Fin 25 → Space), Cst x ∂Measure.pi fun x => wd r) ≤ ofReal 21e-5
    · have d : DD (wd r) (wd r) ≤ ofReal 70000 := by
        rw [DD, lintegral_prod _ (by fun_prop)]
        --> ⊢ ∫⁻ (x : Space), ∫⁻ (y : Space), (edist (x, y).1 (x, y).2)⁻¹ ∂wd r ∂wd r ≤ ofReal 70000
        refine (lintegral_mono fun x => pot (f := r) (M := 36e11) (r := 2e-5) (by norm_num) (by norm_num) (fun x => ?_) x).trans (by norm_num)
        --> x✝ x : Space  ⊢ r x ≤ 36e11
        have := rho_le x; have := mul_nonneg hw (sn x); simp only [r, w] at *; linarith
      rw [cst_pi]; simp only [sum_const, ← sum_smul]
      --> ⊢ ofReal 1e-11 * (∑ i, #(Iio i)) • DD (wd r) (wd r) ≤ ofReal 21e-5
      rw [show ∑ i : Fin 25, #(Iio i) = 300 by simp only [Fin.card_Iio]; /-> ⊢ ∑ x, ↑x = 300 -/ rfl]
      --> ⊢ ofReal 1e-11 * 300 • DD (wd r) (wd r) ≤ ofReal 21e-5
      grw [d]
      --> ⊢ ofReal 1e-11 * 300 • ofReal 70000 ≤ ofReal 21e-5
      rw [← ENNReal.ofReal_nsmul, ← ENNReal.ofReal_mul (by norm_num)]
      --> ⊢ ofReal (1e-11 * 300 • 70000) ≤ ofReal 21e-5
      apply ENNReal.ofReal_le_ofReal; /-> ⊢ 1e-11 * 300 • 70000 ≤ 21e-5 -/ norm_num

def Ok (v : ℕ) : Prop := VG v < 8 ∧ LO v ≤ HI v ∧ 0 < M0 v ∧ LO v ≤ MU v ∧ MU v ≤ HI v
def d1 (v : ℕ) (x : ℝ) : ℝ := ind (LO v) (HI v) x * ga (VG v) (VK v) x / M0 v
def mo (v n : ℕ) : ℝ := ∫ x, d1 v x*(x-MU v)^n
def m12 (v w n : ℕ) : ℝ := ∑ i ∈ range (n+1), mo v i * ((-1)^(i+n)*mo w (n-i)*n.choose i)
def m1 (v w : ℕ) (x : ℝ) (n : ℕ) : ℝ := ∑ i ∈ range (n+1), (x-MU v)^i * ((-1)^(i+n)*mo w (n-i)*n.choose i)
section
variable {v w : ℕ}
lemma Ok.nn (h : Ok v) (x) : 0 ≤ d1 v x := div_nonneg (mul_nonneg (ind_nn ..) (ga_nn ..)) h.2.2.1.le
lemma Ok.has (h : Ok v) (n) : Has (fun x => d1 v x*(x-MU v)^n) (mo v n) :=
  ⟨(((has_ind h.2.1 (f := fun x => ga (VG v) (VK v) x*(x-MU v)^n) (by fun_prop)).mul (1/M0 v)).cg (fun x => by unfold d1; ring) rfl).1, rfl⟩
lemma Ok.gm (h : Ok v) (p n) (hn : n ≤ 4) : Has (fun x => d1 v x*(x-p)^n) (gm (VG v) (VK v) (LO v) (HI v) p n/M0 v) :=
  ((has_gm (VG v) (VK v) h.2.1 p hn).mul (1/M0 v)).cg (fun x => by unfold d1; ring) (by ring)
lemma Ok.one (h : Ok v) : Has (d1 v) 1 := (h.gm 0 0 (by omega)).cg (by simp) (div_self h.2.2.1.ne').symm
lemma Ok.mos (h : Ok v) : mo v 0 = 1 ∧ mo v 1 = 0 ∧ mo v 2 = CM v 2 ∧ mo v 3 = CM v 3 ∧ mo v 4 = CM v 4 :=
  ⟨by simpa [mo] using h.one.2, (((h.gm 0 1 (by omega)).add (h.one.mul (-MU v))).cg (fun x => by ring) (by unfold MU; ring)).2,
   (h.gm _ 2 (by omega)).2, (h.gm _ 3 (by omega)).2, (h.gm _ 4 (by omega)).2⟩
lemma Ok.h1 (h : Ok w) (v x n) : Has (fun y => d1 w y*((x-MU v)-(y-MU w))^n) (m1 v w x n) :=
  (Has.sum (range (n+1)) fun i _ => (h.has (n-i)).mul ((x-MU v)^i*(-1)^(i+n)*n.choose i)).cg
    (fun y => by rw [sub_pow, mul_sum]; exact sum_congr rfl fun _ _ => by ring) (sum_congr rfl fun _ _ => by ring)
lemma Ok.h2 (h : Ok v) (w n) : Has (fun x => d1 v x*m1 v w x n) (m12 v w n) :=
  (Has.sum (range (n+1)) fun i _ => (h.has i).mul ((-1)^(i+n)*mo w (n-i)*n.choose i)).cg
    (fun y => by rw [m1, mul_sum]; exact sum_congr rfl fun _ _ => by ring) (sum_congr rfl fun _ _ => by ring)
lemma Ok.mm (h : Ok v) (k : Ok w) : m12 v w 0 = 1 ∧ m12 v w 1 = 0 ∧ m12 v w 2 = CM v 2+CM w 2 ∧
    m12 v w 3 = CM v 3-CM w 3 ∧ m12 v w 4 = CM v 4+CM w 4+6*CM v 2*CM w 2 := by
  refine ⟨?_,?_,?_,?_,?_⟩ <;> norm_num [m12, sum_range_succ, h.mos, k.mos, Nat.choose] <;> ring
def In (v : ℕ) (x : ℝ) : Prop := LO v ≤ x ∧ x ≤ HI v
lemma d1_in {x} (h : d1 v x ≠ 0) : In v x := by
  by_contra k; apply h; rw [d1, ind, if_neg fun a => k ⟨a.1,a.2.le⟩]; /-> k : ¬In v x  ⊢ 0 * ga (VG v) (VK v) x / M0 v = 0 -/ simp
lemma gap_le {x y} (h : In v x) (k : In w y) : gap1 v w ≤ (x-y)^2 := by
  obtain ⟨a,b⟩ := h; obtain ⟨c,d⟩ := k
  --> a : LO v ≤ x;  b : x ≤ HI v;  c : LO w ≤ y;  d : y ≤ HI w
  unfold gap1; split_ifs
  --> h✝ : HI w < LO v  ⊢ (LO v - HI w) ^ 2 ≤ (x - y) ^ 2
  · exact pow_le_pow_left₀ (by linarith) (by linarith) 2
  --> h✝¹ : ¬HI w < LO v;  h✝ : HI v < LO w  ⊢ (LO w - HI v) ^ 2 ≤ (x - y) ^ 2
  · rw [sub_sq_comm x]; /-> ⊢ (LO w - HI v) ^ 2 ≤ (y - x) ^ 2 -/ exact pow_le_pow_left₀ (by linarith) (by linarith) 2
  --> h✝¹ : ¬HI w < LO v;  h✝ : ¬HI v < LO w  ⊢ 0 ≤ (x - y) ^ 2
  · positivity
lemma gap_nn (v w) : 0 ≤ gap1 v w := by unfold gap1; /-> ⊢ 0 ≤ if HI w < LO v then (LO v - HI w) ^ 2 else if HI v < LO w then (LO w - HI v) ^ 2 else 0 -/ split_ifs <;> positivity
lemma gap_pos (h : HI w < LO v ∨ HI v < LO w) : 0 < gap1 v w := by
  unfold gap1; split_ifs
  --> h✝ : HI w < LO v  ⊢ 0 < (LO v - HI w) ^ 2
  · apply pow_pos; /-> ⊢ 0 < LO v - HI w -/ linarith
  --> h✝¹ : ¬HI w < LO v;  h✝ : HI v < LO w  ⊢ 0 < (LO w - HI v) ^ 2
  · apply pow_pos; /-> ⊢ 0 < LO w - HI v -/ linarith
  --> h✝¹ : ¬HI w < LO v;  h✝ : ¬HI v < LO w  ⊢ 0 < 0
  · tauto
end
lemma has_ev {f g h : ℝ → ℝ} {A B C : ℝ → ℕ → ℝ} {a b c : ℕ → ℝ} (ha : ∀ n, Has (fun x => f x*A x n) (a n))
    (hb : ∀ n, Has (fun x => g x*B x n) (b n)) (hc : ∀ n, Has (fun x => h x*C x n) (c n)) (L) :
    Has (fun x : Space => f (x 0)*g (x 1)*h (x 2)*ev L (A (x 0)) (B (x 1)) (C (x 2))) (ev L a b c) := by
  induction L with
  --> ⊢ Has (fun x => … * ev [] (A (x.ofLp 0)) (B (x.ofLp 1)) (C (x.ofLp 2))) (ev [] a b c)
  | nil => simp [ev_nil, Has]
  --> t : ℝ × ℕ × ℕ × ℕ
  --> ih : Has (fun x => f (x.ofLp 0) * g (x.ofLp 1) * h (x.ofLp 2) * ev L (A (x.ofLp 0)) (B (x.ofLp 1)) (C (x.ofLp 2))) (ev L a b c)
  --> ⊢ Has (fun x => … * ev (t :: L) (A (x.ofLp 0)) (B (x.ofLp 1)) (C (x.ofLp 2))) (ev (t :: L) a b c)
  | cons t L ih => exact ((((ha t.2.1).p3 (hb t.2.2.1) (hc t.2.2.2)).mul t.1).add ih).cg (fun x => by rw [ev_cons]; ring) rfl
lemma wd_le {f g : Space → ℝ} {F : Space → ENNReal} {v} (m : Measurable f) (n : ∀ x, 0 ≤ f x) (h : Has (fun x => f x*g x) v)
    (b : ∀ x, f x ≠ 0 → 0 ≤ g x ∧ F x ≤ ofReal (g x)) : 0 ≤ v ∧ ∫⁻ x, F x ∂wd f ≤ ofReal v := by
  have p (x) : 0 ≤ f x*g x := by
    by_cases k : f x = 0
    --> k : f x = 0
    · simp [k]
    --> k : ¬f x = 0
    · exact mul_nonneg (n x) (b x k).1
  refine ⟨h.2 ▸ integral_nonneg p, ?_⟩
  --> ⊢ ∫⁻ (x : Space), F x ∂wd f ≤ ofReal v
  rw [← h.lin p]
  --> ⊢ ∫⁻ (x : Space), F x ∂wd f ≤ ∫⁻ (x : Space), ofReal (f x * g x)
  refine (lintegral_withDensity_le_lintegral_mul _ (by fun_prop) _).trans (lintegral_mono fun x => ?_)
  --> x : Space  ⊢ ((fun x => ofReal (f x)) * F) x ≤ ofReal (f x * g x)
  by_cases k : f x = 0
  --> k : f x = 0
  · simp [k]
  --> k : ¬f x = 0
  · rw [ENNReal.ofReal_mul (n x)]; /-> ⊢ ((fun x => ofReal (f x)) * F) x ≤ ofReal (f x) * ofReal (g x) -/ exact mul_le_mul' le_rfl (b x k).2
def d3 (n : ℕ) (x : Space) : ℝ := d1 (ID n 0) (x 0)*d1 (ID n 1) (x 1)*d1 (ID n 2) (x 2)
def Ok3 (n : ℕ) : Prop := Ok (ID n 0) ∧ Ok (ID n 1) ∧ Ok (ID n 2)
lemma d3_m (n) : Measurable (d3 n) := by unfold d3 d1; /-> ⊢ Measurable fun x => ind (LO (ID n 0)) (HI (ID n 0)) (x.ofLp 0) * ga (VG (ID n 0)) (VK (ID n 0)) (x.ofLp 0) / M0 (ID n 0) * (ind (LO (ID n 1)) (HI (ID n 1)) (x.ofLp 1) * ga (VG (ID n 1)) (VK (ID n 1)) (x.ofLp 1) / M0 (ID n 1)) * (ind (LO (ID n 2)) (HI (ID n 2)) (x.ofLp 2) * ga (VG (ID n 2)) (VK (ID n 2)) (x.ofLp 2) / M0 (ID n 2)) -/ fun_prop
lemma Ok3.nn {n} (h : Ok3 n) (x) : 0 ≤ d3 n x := mul_nonneg (mul_nonneg (h.1.nn _) (h.2.1.nn _)) (h.2.2.nn _)
lemma up_pt {a b c u G d x y z : ℝ} (hu : 0 < u) (h : (a*u)^2+(b*u)^2+(c*u)^2=1) (hG : 0 < G) (hd : G ≤ d)
    (e : d^2 = (a+x)^2+(b+y)^2+(c+z)^2) : d⁻¹ ≤ u*ev (PL (a*u) (b*u) (c*u) u (3*u^3/G) 0) (x^·) (y^·) (z^·) := by
  have d0 := hG.trans_le hd
  --> d0 : 0 < d
  have t := tay3 (D := d*u) (by positivity) (by linear_combination u^2*e+h) (cs3 h u x y z)
  --> t : 1 ≤ d * u * T3 (u * (a * u * x + b * u * y + c * u * z)) (u ^ 2 * (x ^ 2 + y ^ 2 + z ^ 2)) + 3 * (u ^ 2 * (x ^ 2 + y ^ 2 + z ^ 2)) ^ 2
  rw [ev_pt, inv_le_iff_one_le_mul₀ d0]
  --> ⊢ 1 ≤ u * (T3 (u * (a * u * x + b * u * y + c * u * z)) (u ^ 2 * (x ^ 2 + y ^ 2 + z ^ 2)) + 3 * u ^ 3 / G * (x ^ 2 + y ^ 2 + z ^ 2) ^ 2 + 0 * (x ^ 2 + y ^ 2 + z ^ 2) ^ 3) * d
  have := mul_le_mul_of_nonneg_left ((one_le_div hG).2 hd) (sq_nonneg (u^2*(x^2+y^2+z^2)))
  --> this : (u ^ 2 * (x ^ 2 + y ^ 2 + z ^ 2)) ^ 2 * 1 ≤ (u ^ 2 * (x ^ 2 + y ^ 2 + z ^ 2)) ^ 2 * (d / G)
  linear_combination t+3*this
lemma pair_up {n m} (h : Ok3 n) (k : Ok3 m) (g : 0 < gap1 (ID n 0) (ID m 0)+gap1 (ID n 1) (ID m 1)+gap1 (ID n 2) (ID m 2)) :
    0 ≤ cost n m ∧ DD (wd (d3 n)) (wd (d3 m)) ≤ ofReal (cost n m) := by
  have ⟨h0,h1,h2⟩ := h
  --> h0 : Ok (ID n 0);  h1 : Ok (ID n 1);  h2 : Ok (ID n 2)
  have ⟨k0,k1,k2⟩ := k
  --> k0 : Ok (ID m 0);  k1 : Ok (ID m 1);  k2 : Ok (ID m 2)
  have g0 := gap_le h0.2.2.2 k0.2.2.2
  --> g0 : gap1 (ID n 0) (ID m 0) ≤ (MU (ID n 0) - MU (ID m 0)) ^ 2
  have g1 := gap_le h1.2.2.2 k1.2.2.2
  --> g1 : gap1 (ID n 1) (ID m 1) ≤ (MU (ID n 1) - MU (ID m 1)) ^ 2
  have g2 := gap_le h2.2.2.2 k2.2.2.2
  --> g2 : gap1 (ID n 2) (ID m 2) ≤ (MU (ID n 2) - MU (ID m 2)) ^ 2
  generalize ha : MU (ID n 0)-MU (ID m 0) = a at g0
  --> a : ℝ;  ha : MU (ID n 0) - MU (ID m 0) = a;  g0 : gap1 (ID n 0) (ID m 0) ≤ a ^ 2
  generalize hb : MU (ID n 1)-MU (ID m 1) = b at g1
  --> b : ℝ;  hb : MU (ID n 1) - MU (ID m 1) = b;  g1 : gap1 (ID n 1) (ID m 1) ≤ b ^ 2
  generalize hc : MU (ID n 2)-MU (ID m 2) = c at g2
  --> c : ℝ;  hc : MU (ID n 2) - MU (ID m 2) = c;  g2 : gap1 (ID n 2) (ID m 2) ≤ c ^ 2
  have sp : 0 < a*a+b*b+c*c := by linarith
  obtain ⟨u,hu,eu⟩ : ∃ u, 0 < u ∧ u^2 = 1/(a*a+b*b+c*c) := ⟨√(1/(a*a+b*b+c*c)), by positivity, Real.sq_sqrt (by positivity)⟩
  have hG := Real.sqrt_pos.2 g
  --> hG : 0 < √(gap1 (ID n 0) (ID m 0) + gap1 (ID n 1) (ID m 1) + gap1 (ID n 2) (ID m 2))
  generalize eG : √(gap1 (ID n 0) (ID m 0)+gap1 (ID n 1) (ID m 1)+gap1 (ID n 2) (ID m 2)) = G at hG
  --> G : ℝ;  eG : √(gap1 (ID n 0) (ID m 0) + gap1 (ID n 1) (ID m 1) + gap1 (ID n 2) (ID m 2)) = G
  --> hG : 0 < G
  let L := PL (a*u) (b*u) (c*u) u (3*u^3/G) 0
  rw [DD, lintegral_prod _ (by fun_prop)]
  --> ⊢ 0 ≤ cost n m ∧ ∫⁻ (x : Space), ∫⁻ (y : Space), (edist (x, y).1 (x, y).2)⁻¹ ∂wd (d3 m) ∂wd (d3 n) ≤ ofReal (cost n m)
  refine wd_le (d3_m n) h.nn (((has_ev (h0.h2 (ID m 0)) (h1.h2 (ID m 1)) (h2.h2 (ID m 2)) L).mul u).cg (fun x => mul_left_comm _ _ _) ?_) fun x hx => ?_
  --> ⊢ cost n m = u * ev L (m12 (ID n 0) (ID m 0)) (m12 (ID n 1) (ID m 1)) (m12 (ID n 2) (ID m 2))
  · have p0 := h0.mm k0; have p1 := h1.mm k1; have p2 := h2.mm k2
    --> p0 : m12 (ID n 0) (ID m 0) 0 = 1 ∧ m12 (ID n 0) (ID m 0) 1 = 0 ∧ m12 (ID n 0) (ID m 0) 2 = CM (ID n 0) 2 + CM (ID m 0) 2 ∧ m12 (ID n 0) (ID m 0) 3 = CM (ID n 0) 3 - CM (ID m 0) 3 ∧ m12 (ID n 0) (ID m 0) 4 = CM (ID n 0) 4 + CM (ID m 0) 4 + 6 * CM (ID n 0) 2 * CM (ID m 0) 2
    --> p1 : m12 (ID n 1) (ID m 1) 0 = 1 ∧ m12 (ID n 1) (ID m 1) 1 = 0 ∧ m12 (ID n 1) (ID m 1) 2 = CM (ID n 1) 2 + CM (ID m 1) 2 ∧ m12 (ID n 1) (ID m 1) 3 = CM (ID n 1) 3 - CM (ID m 1) 3 ∧ m12 (ID n 1) (ID m 1) 4 = CM (ID n 1) 4 + CM (ID m 1) 4 + 6 * CM (ID n 1) 2 * CM (ID m 1) 2
    --> p2 : m12 (ID n 2) (ID m 2) 0 = 1 ∧ m12 (ID n 2) (ID m 2) 1 = 0 ∧ m12 (ID n 2) (ID m 2) 2 = CM (ID n 2) 2 + CM (ID m 2) 2 ∧ m12 (ID n 2) (ID m 2) 3 = CM (ID n 2) 3 - CM (ID m 2) 3 ∧ m12 (ID n 2) (ID m 2) 4 = CM (ID n 2) 4 + CM (ID m 2) 4 + 6 * CM (ID n 2) 2 * CM (ID m 2) 2
    rw [ev_mom _ _ _ _ _ _ p0.1 p1.1 p2.1 p0.2.1 p1.2.1 p2.2.1]
    simp only [cost, p0, p1, p2, ha, hb, hc, eG, ← eu, Real.sqrt_sq hu.le]; ring
  --> x : Space;  hx : d3 n x ≠ 0
  --> ⊢ 0 ≤ u * ev L (m1 (ID n 0) (ID m 0) (x.ofLp 0)) (m1 (ID n 1) (ID m 1) (x.ofLp 1)) (m1 (ID n 2) (ID m 2) (x.ofLp 2)) ∧ … ≤ ofReal (u * ev L (m1 (ID n 0) (ID m 0) (x.ofLp 0)) (m1 (ID n 1) (ID m 1) (x.ofLp 1)) (m1 (ID n 2) (ID m 2) (x.ofLp 2)))
  refine wd_le (d3_m m) k.nn (((has_ev (k0.h1 (ID n 0) (x 0)) (k1.h1 (ID n 1) (x 1)) (k2.h1 (ID n 2) (x 2)) L).mul u).cg (fun x => mul_left_comm _ _ _) rfl) fun y hy => ?_
  --> y : Space;  hy : d3 m y ≠ 0  ⊢ (long)
  simp only [d3, mul_ne_zero_iff] at hx hy
  --> hx : (d1 (ID n 0) (x.ofLp 0) ≠ 0 ∧ d1 (ID n 1) (x.ofLp 1) ≠ 0) ∧ d1 (ID n 2) (x.ofLp 2) ≠ 0
  --> hy : (d1 (ID m 0) (y.ofLp 0) ≠ 0 ∧ d1 (ID m 1) (y.ofLp 1) ≠ 0) ∧ d1 (ID m 2) (y.ofLp 2) ≠ 0  ⊢ (long)
  have hd : G ≤ dist x y := by
    rw [← eG, Real.sqrt_le_left dist_nonneg, dist3]
    --> ⊢ gap1 (ID n 0) (ID m 0) + gap1 (ID n 1) (ID m 1) + gap1 (ID n 2) (ID m 2) ≤ (x.ofLp 0 - y.ofLp 0) ^ 2 + (x.ofLp 1 - y.ofLp 1) ^ 2 + (x.ofLp 2 - y.ofLp 2) ^ 2
    exact add_le_add_three (gap_le (d1_in hx.1.1) (d1_in hy.1.1)) (gap_le (d1_in hx.1.2) (d1_in hy.1.2)) (gap_le (d1_in hx.2) (d1_in hy.2))
  have key {t} (q : (dist x y)⁻¹ ≤ t) : 0 ≤ t ∧ (edist x y)⁻¹ ≤ ofReal t :=
    ⟨le_trans (by positivity) q, by rw [edist_dist, ← ENNReal.ofReal_inv_of_pos (hG.trans_le hd)]; /-> t : ℝ;  q : (dist x y)⁻¹ ≤ t  ⊢ ofReal (dist x y)⁻¹ ≤ ofReal t -/ exact ENNReal.ofReal_le_ofReal q⟩
  refine key (up_pt hu (by rw [eq_div_iff sp.ne'] at eu; linarith) hG hd ?_)
  --> ⊢ dist x y ^ 2 = (a + (x.ofLp 0 - MU (ID n 0) - (y.ofLp 0 - MU (ID m 0)))) ^ 2 + (b + (x.ofLp 1 - MU (ID n 1) - (y.ofLp 1 - MU (ID m 1)))) ^ 2 + (c + (x.ofLp 2 - MU (ID n 2) - (y.ofLp 2 - MU (ID m 2)))) ^ 2
  rw [dist3, ← ha, ← hb, ← hc]; /-> ⊢ (x.ofLp 0 - y.ofLp 0) ^ 2 + (x.ofLp 1 - y.ofLp 1) ^ 2 + (x.ofLp 2 - y.ofLp 2) ^ 2 = (MU (ID n 0) - MU (ID m 0) + …) ^ 2 + (MU (ID n 1) - MU (ID m 1) + …) ^ 2 + (MU (ID n 2) - MU (ID m 2) + …) ^ 2 -/ ring

def Bx (g n : ℕ) (x : Space) : Prop := gs n = g ∧ ∀ k : Fin 3, LO (ID n k) ≤ x k ∧ x k < HI (ID n k)
lemma forest (B : ℕ → Prop) (N) (r : ∀ i < 25, ∀ j < i, B (25+i) → B (25+j) → False)
    (p : ∀ n, 25 ≤ n → n < N → (B (2*n) → B (2*n+1) → False) ∧ (∀ s < 2, B (2*n+s) → B n)) :
    ∀ M, 25 ≤ M → M ≤ N → ∀ a b, M ≤ a → a < b → b < 2*M → B a → B b → False := by
  intro M hM
  --> M : ℕ;  hM : 25 ≤ M
  induction M, hM using Nat.le_induction with
  | base =>
    --> ⊢ 25 ≤ N → ∀ (a b : ℕ), 25 ≤ a → a < b → b < 2 * 25 → B a → B b → False
    intro _ a b h1 h2 h3 x y
    --> a✝ : 25 ≤ N;  a b : ℕ;  h1 : 25 ≤ a;  h2 : a < b;  h3 : b < 2 * 25;  x : B a;  y : B b
    exact r (b-25) (by omega) (a-25) (by omega) (by convert y; omega) (by convert x; /-> ⊢ 25 + (a - 25) = a -/ omega)
  | succ M hM ih =>
    --> ih : M ≤ N → ∀ (a b : ℕ), M ≤ a → a < b → b < 2 * M → B a → B b → False
    --> ⊢ M + 1 ≤ N → ∀ (a b : ℕ), M + 1 ≤ a → a < b → b < 2 * (M + 1) → B a → B b → False
    intro hN a b h1 h2 h3 x y
    --> hN : M + 1 ≤ N;  a b : ℕ;  h1 : M + 1 ≤ a;  h2 : a < b;  h3 : b < 2 * (M + 1);  x : B a;  y : B b
    obtain ⟨p1,p2⟩ := p M hM hN
    --> p1 : B (2 * M) → B (2 * M + 1) → False;  p2 : ∀ s < 2, B (2 * M + s) → B M
    by_cases hb : b < 2*M
    --> hb : b < 2 * M
    · exact ih (by omega) a b (by omega) h2 hb x y
    --> hb : ¬b < 2 * M
    by_cases ha : a < 2*M
    --> ha : a < 2 * M
    · exact ih (by omega) M a le_rfl h1 ha (p2 (b-2*M) (by omega) (by convert y; omega)) x
    --> ha : ¬a < 2 * M
    · exact p1 (by convert x; omega) (by convert y; /-> ⊢ 2 * M + 1 = b -/ omega)

lemma dom {ι} (s : Finset ι) (l : ι → ℕ) (w : ℝ) (x : Space)
    (ok : ∀ i ∈ s, Ok3 (l i) ∧ (∀ k < 3, VG (ID (l i) k) = gs (l i) ∧ VK (ID (l i) k) = k) ∧
      w ≤ GQ (gs (l i))*(M0 (ID (l i) 0)*M0 (ID (l i) 1)*M0 (ID (l i) 2)))
    (u : ∀ g, ∀ i ∈ s, ∀ j ∈ s, Bx g (l i) x → Bx g (l j) x → i = j) : w*∑ i ∈ s, d3 (l i) x ≤ rho x := by
  classical
  have a : ∀ i ∈ s, w*d3 (l i) x ≤ ∑ g ∈ range 8, if Bx g (l i) x then G3 g x else 0 := by
    intro i hi
    --> i : ι;  hi : i ∈ s
    obtain ⟨o,v,m⟩ := ok i hi
    --> o : Ok3 (l i);  v : ∀ k < 3, VG (ID (l i) k) = gs (l i) ∧ VK (ID (l i) k) = k
    --> m : w ≤ GQ (gs (l i)) * (M0 (ID (l i) 0) * M0 (ID (l i) 1) * M0 (ID (l i) 2))
    generalize l i = n at *
    --> n : ℕ;  o : Ok3 n;  v : ∀ k < 3, VG (ID n k) = gs n ∧ VK (ID n k) = k
    --> m : w ≤ GQ (gs n) * (M0 (ID n 0) * M0 (ID n 1) * M0 (ID n 2))
    --> ⊢ w * d3 n x ≤ ∑ g ∈ range 8, if Bx g n x then G3 g x else 0
    rw [sum_eq_single_of_mem (gs n) (mem_range.2 o.1.1) fun g _ h => if_neg fun k => h k.1.symm]
    --> ⊢ w * d3 n x ≤ if Bx (gs n) n x then G3 (gs n) x else 0
    refine (mul_le_mul_of_nonneg_right m (o.nn x)).trans (le_of_eq ?_)
    --> ⊢ GQ (gs n) * (M0 (ID n 0) * M0 (ID n 1) * M0 (ID n 2)) * d3 n x = if Bx (gs n) n x then G3 (gs n) x else 0
    have := o.1.2.2.1; have := o.2.1.2.2.1; have := o.2.2.2.2.1
    --> this✝¹ : 0 < M0 (ID n 0);  this✝ : 0 < M0 (ID n 1);  this : 0 < M0 (ID n 2)
    trans ind (LO (ID n 0)) (HI (ID n 0)) (x 0)*(ind (LO (ID n 1)) (HI (ID n 1)) (x 1)*(ind (LO (ID n 2)) (HI (ID n 2)) (x 2)*G3 (gs n) x))
    --> ⊢ … = ind (LO (ID n 0)) (HI (ID n 0)) (x.ofLp 0) * (ind (LO (ID n 1)) (HI (ID n 1)) (x.ofLp 1) * (ind (LO (ID n 2)) (HI (ID n 2)) (x.ofLp 2) * G3 (gs n) x))
    · simp only [d3, d1, G3, v 0 (by omega), v 1 (by omega), v 2 (by omega)]; /-> ⊢ … * (… * ga (gs n) 0 (x.ofLp 0) / M0 (ID n 0) * (… * ga (gs n) 1 (x.ofLp 1) / M0 (ID n 1)) * (… * ga (gs n) 2 (x.ofLp 2) / M0 (ID n 2))) = ind (LO (ID n 0)) (HI (ID n 0)) (x.ofLp 0) * (ind (LO (ID n 1)) (HI (ID n 1)) (x.ofLp 1) * (ind (LO (ID n 2)) (HI (ID n 2)) (x.ofLp 2) * (GQ (gs n) * (ga (gs n) 0 (x.ofLp 0) * ga (gs n) 1 (x.ofLp 1) * ga (gs n) 2 (x.ofLp 2))))) -/ field_simp
    --> ⊢ ind (LO (ID n 0)) (HI (ID n 0)) (x.ofLp 0) * (ind (LO (ID n 1)) (HI (ID n 1)) (x.ofLp 1) * (ind (LO (ID n 2)) (HI (ID n 2)) (x.ofLp 2) * G3 (gs n) x)) = …
    · simp only [ind, boole_mul, ← ite_and]
      --> ⊢ (if (LO (ID n 0) ≤ x.ofLp 0 ∧ x.ofLp 0 < HI (ID n 0)) ∧ (LO (ID n 1) ≤ x.ofLp 1 ∧ x.ofLp 1 < HI (ID n 1)) ∧ LO (ID n 2) ≤ x.ofLp 2 ∧ x.ofLp 2 < HI (ID n 2) then G3 (gs n) x else 0) = …
      refine if_congr ?_ rfl rfl
      --> ⊢ … ↔ Bx (gs n) n x
      simp [Bx, Fin.forall_fin_succ]
  rw [mul_sum]; refine (sum_le_sum a).trans ?_
  --> ⊢ (∑ i ∈ s, ∑ g ∈ range 8, if Bx g (l i) x then G3 g x else 0) ≤ rho x
  rw [sum_comm]; refine sum_le_sum fun g _ => ?_
  --> g : ℕ;  x✝ : g ∈ range 8  ⊢ (∑ x_1 ∈ s, if Bx g (l x_1) x then G3 g x else 0) ≤ G3 g x
  rw [← sum_filter, sum_const, nsmul_eq_mul]
  --> ⊢ ↑(#({a ∈ s | Bx g (l a) x})) * G3 g x ≤ G3 g x
  refine mul_le_of_le_one_left (G3_nn ..) (Nat.cast_le_one.2 (card_le_one.2 fun i hi j hj => ?_))
  --> i : ι;  hi : i ∈ {a ∈ s | Bx g (l a) x};  j : ι;  hj : j ∈ {a ∈ s | Bx g (l a) x}  ⊢ i = j
  rw [mem_filter] at hi hj
  --> hi : i ∈ s ∧ Bx g (l i) x;  hj : j ∈ s ∧ Bx g (l j) x
  exact u g i hi.1 j hj.1 hi.2 hj.2

lemma sum_tri {M} [AddCommMonoid M] (n) (f : ℕ → ℕ → M) : ∑ i : Fin n, ∑ j ∈ Iio i, f i j = ∑ i ∈ range n, ∑ j ∈ range i, f i j := by
  rw [sum_range]; refine sum_congr rfl fun i _ => ?_
  --> i : Fin n;  x✝ : i ∈ univ  ⊢ ∑ j < i, f ↑i ↑j = ∑ j ∈ range ↑i, f (↑i) j
  rw [← Nat.Iio_eq_range, ← Fin.map_valEmbedding_Iio, sum_map]; /-> ⊢ ∑ j < i, f ↑i ↑j = ∑ x < i, f (↑i) (Fin.valEmbedding x) -/ rfl

lemma upper (H : Facts) {K : ℕ} (hK : K = 131072) {U : ℝ} (hU : 0 ≤ U)
    (hc : (∑ c ∈ range K, ∑ i ∈ range 25, ∑ j ∈ range i, cost (leaf c i) (leaf c j))/131072 ≤ U) :
    ∃ P, Adm P ∧ ∫⁻ x, Cst x ∂P ≤ ofReal (U+0.00021) := by
  obtain ⟨f1,f2,f3,f4,f5,f6,-⟩ := H
  --> f1 : ∀ v < NI, VG v < 8 ∧ LO v ≤ HI v ∧ 0 < M0 v ∧ LO v ≤ MU v ∧ MU v ≤ HI v
  --> f2 : ∀ n < 6553600, ∀ k < 3, ID n k < NI ∧ VG (ID n k) = gs n ∧ VK (ID n k) = k
  --> f3 : ∀ i < 25, ∀ j < i, gs (25 + i) ≠ gs (25 + j) ∨ HI (ID (25 + j) 0) ≤ LO (ID (25 + i) 0)
  --> f4 : ∀ n < 3276800, n < 25 ∨ AX n < 3 ∧ HI (ID (2 * n) (AX n)) ≤ LO (ID (2 * n + 1) (AX n)) ∧ ∀ s < 2, gs (2 * n + s) = gs n ∧ ∀ k < 3, LO (ID n k) ≤ LO (ID (2 * n + s) k) ∧ HI (ID (2 * n + s) k) ≤ HI (ID n k)
  --> f5 : ∀ n < 6553600, n < 3276800 ∨ 0.99999999999 / 131072 ≤ GQ (gs n) * (M0 (ID n 0) * M0 (ID n 1) * M0 (ID n 2))
  --> f6 : ∀ c < 131072, ∀ i < 25, 3276800 ≤ leaf c i ∧ leaf c i < 6553600 ∧ CF (leaf c i - 3276800) = c ∧ ∀ j < i, leaf c j < leaf c i ∧ ((HI (ID (leaf c j) 0) < LO (ID (leaf c i) 0) ∨ HI (ID (leaf c i) 0) < LO (ID (leaf c j) 0)) ∨ (HI (ID (leaf c j) 1) < LO (ID (leaf c i) 1) ∨ HI (ID (leaf c i) 1) < LO (ID (leaf c j) 1)) ∨ HI (ID (leaf c j) 2) < LO (ID (leaf c i) 2) ∨ HI (ID (leaf c i) 2) < LO (ID (leaf c j) 2))
  rw [← hK] at f6
  --> f6 : ∀ c < K, ∀ i < 25, 3276800 ≤ leaf c i ∧ leaf c i < 6553600 ∧ CF (leaf c i - 3276800) = c ∧ ∀ j < i, leaf c j < leaf c i ∧ ((HI (ID (leaf c j) 0) < LO (ID (leaf c i) 0) ∨ HI (ID (leaf c i) 0) < LO (ID (leaf c j) 0)) ∨ (HI (ID (leaf c j) 1) < LO (ID (leaf c i) 1) ∨ HI (ID (leaf c i) 1) < LO (ID (leaf c j) 1)) ∨ HI (ID (leaf c j) 2) < LO (ID (leaf c i) 2) ∨ HI (ID (leaf c i) 2) < LO (ID (leaf c j) 2))
  have eK : (K:ℝ) = 131072 := by rw [hK]; /-> ⊢ ↑131072 = 131072 -/ norm_num
  have ok (c) (h : c < K) (i) (hi : i < 25) : Ok3 (leaf c i) := by
    have := fun k hk => f1 _ (f2 _ (f6 c h i hi).2.1 k hk).1
    --> this : ∀ k < 3, VG (ID (leaf c i) k) < 8 ∧ LO (ID (leaf c i) k) ≤ HI (ID (leaf c i) k) ∧ 0 < M0 (ID (leaf c i) k) ∧ LO (ID (leaf c i) k) ≤ MU (ID (leaf c i) k) ∧ MU (ID (leaf c i) k) ≤ HI (ID (leaf c i) k)
    exact ⟨this 0 (by omega), this 1 (by omega), this 2 (by omega)⟩
  refine plan (K := K) (by omega) (fun c i => d3 (leaf c i)) (fun _ _ => d3_m _) (fun c h i => (ok c h i i.2).nn) (fun c h i => ?_) (fun x => ?_) hU ?_
  --> c : ℕ;  h : c < K;  i : Fin 25  ⊢ Has (d3 (leaf c ↑i)) 1
  · have o := ok c h i i.2
    --> o : Ok3 (leaf c ↑i)
    exact (o.1.one.p3 o.2.1.one o.2.2.one).cg (fun _ => rfl) (by simp)
  --> x : Space  ⊢ 0.99999999999 / ↑K * ∑ c ∈ range K, ∑ i, d3 (leaf c ↑i) x ≤ rho x
  · rw [← sum_product', eK]
    --> ⊢ 0.99999999999 / 131072 * ∑ x_1 ∈ range K ×ˢ univ, d3 (leaf x_1.1 ↑x_1.2) x ≤ rho x
    apply dom _ (fun p : ℕ × Fin 25 => leaf p.1 p.2)
    --> ⊢ ∀ i ∈ range K ×ˢ univ, Ok3 (leaf i.1 ↑i.2) ∧ (∀ k < 3, VG (ID (leaf i.1 ↑i.2) k) = gs (leaf i.1 ↑i.2) ∧ VK (ID (leaf i.1 ↑i.2) k) = k) ∧ 0.99999999999 / 131072 ≤ GQ (gs (leaf i.1 ↑i.2)) * (M0 (ID (leaf i.1 ↑i.2) 0) * M0 (ID (leaf i.1 ↑i.2) 1) * M0 (ID (leaf i.1 ↑i.2) 2))
    · rintro ⟨c,i⟩ h
      --> c : ℕ;  i : Fin 25;  h : (c, i) ∈ range K ×ˢ univ
      --> ⊢ Ok3 (leaf (c, i).1 ↑(c, i).2) ∧ (∀ k < 3, VG (ID (leaf (c, i).1 ↑(c, i).2) k) = gs (leaf (c, i).1 ↑(c, i).2) ∧ VK (ID (leaf (c, i).1 ↑(c, i).2) k) = k) ∧ 0.99999999999 / 131072 ≤ GQ (gs (leaf (c, i).1 ↑(c, i).2)) * (M0 (ID (leaf (c, i).1 ↑(c, i).2) 0) * M0 (ID (leaf (c, i).1 ↑(c, i).2) 1) * M0 (ID (leaf (c, i).1 ↑(c, i).2) 2))
      have h : c < K := by simpa using h
      have q := f6 c h i i.2
      --> q : 3276800 ≤ leaf c ↑i ∧ leaf c ↑i < 6553600 ∧ CF (leaf c ↑i - 3276800) = c ∧ ∀ j < ↑i, leaf c j < leaf c ↑i ∧ ((HI (ID (leaf c j) 0) < LO (ID (leaf c ↑i) 0) ∨ HI (ID (leaf c ↑i) 0) < LO (ID (leaf c j) 0)) ∨ (HI (ID (leaf c j) 1) < LO (ID (leaf c ↑i) 1) ∨ HI (ID (leaf c ↑i) 1) < LO (ID (leaf c j) 1)) ∨ HI (ID (leaf c j) 2) < LO (ID (leaf c ↑i) 2) ∨ HI (ID (leaf c ↑i) 2) < LO (ID (leaf c j) 2))
      exact ⟨ok c h i i.2, fun k hk => (f2 _ q.2.1 k hk).2, (f5 _ q.2.1).resolve_left (not_lt.2 q.1)⟩
    --> ⊢ ∀ (g : ℕ), ∀ i ∈ range K ×ˢ univ, ∀ j ∈ range K ×ˢ univ, Bx g (leaf i.1 ↑i.2) x → Bx g (leaf j.1 ↑j.2) x → i = j
    · rintro g ⟨c,i⟩ h ⟨d,j⟩ k b1 b2
      --> g c : ℕ;  i : Fin 25;  h : (c, i) ∈ range K ×ˢ univ;  d : ℕ;  j : Fin 25
      --> k : (d, j) ∈ range K ×ˢ univ;  b1 : Bx g (leaf (c, i).1 ↑(c, i).2) x
      --> b2 : Bx g (leaf (d, j).1 ↑(d, j).2) x  ⊢ (c, i) = (d, j)
      have q := f6 c (by simpa using h) i i.2
      --> q : 3276800 ≤ leaf c ↑i ∧ leaf c ↑i < 6553600 ∧ CF (leaf c ↑i - 3276800) = c ∧ ∀ j < ↑i, leaf c j < leaf c ↑i ∧ ((HI (ID (leaf c j) 0) < LO (ID (leaf c ↑i) 0) ∨ HI (ID (leaf c ↑i) 0) < LO (ID (leaf c j) 0)) ∨ (HI (ID (leaf c j) 1) < LO (ID (leaf c ↑i) 1) ∨ HI (ID (leaf c ↑i) 1) < LO (ID (leaf c j) 1)) ∨ HI (ID (leaf c j) 2) < LO (ID (leaf c ↑i) 2) ∨ HI (ID (leaf c ↑i) 2) < LO (ID (leaf c j) 2))
      have r := f6 d (by simpa using k) j j.2
      --> r : 3276800 ≤ leaf d ↑j ∧ leaf d ↑j < 6553600 ∧ CF (leaf d ↑j - 3276800) = d ∧ ∀ j_1 < ↑j, leaf d j_1 < leaf d ↑j ∧ ((HI (ID (leaf d j_1) 0) < LO (ID (leaf d ↑j) 0) ∨ HI (ID (leaf d ↑j) 0) < LO (ID (leaf d j_1) 0)) ∨ (HI (ID (leaf d j_1) 1) < LO (ID (leaf d ↑j) 1) ∨ HI (ID (leaf d ↑j) 1) < LO (ID (leaf d j_1) 1)) ∨ HI (ID (leaf d j_1) 2) < LO (ID (leaf d ↑j) 2) ∨ HI (ID (leaf d ↑j) 2) < LO (ID (leaf d j_1) 2))
      have F := forest (fun n => Bx g n x) 3276800 (fun i hi j hj a b => by
        --> h : (c, i✝) ∈ range K ×ˢ univ;  k : (d, j✝) ∈ range K ×ˢ univ
        --> b1 : Bx g (leaf (c, i✝).1 ↑(c, i✝).2) x;  b2 : Bx g (leaf (d, j✝).1 ↑(d, j✝).2) x
        --> q : 3276800 ≤ leaf c ↑i✝ ∧ leaf c ↑i✝ < 6553600 ∧ CF (leaf c ↑i✝ - 3276800) = c ∧ ∀ j < ↑i✝, leaf c j < leaf c ↑i✝ ∧ ((HI (ID (leaf c j) 0) < LO (ID (leaf c ↑i✝) 0) ∨ HI (ID (leaf c ↑i✝) 0) < LO (ID (leaf c j) 0)) ∨ (HI (ID (leaf c j) 1) < LO (ID (leaf c ↑i✝) 1) ∨ HI (ID (leaf c ↑i✝) 1) < LO (ID (leaf c j) 1)) ∨ HI (ID (leaf c j) 2) < LO (ID (leaf c ↑i✝) 2) ∨ HI (ID (leaf c ↑i✝) 2) < LO (ID (leaf c j) 2))
        --> r : 3276800 ≤ leaf d ↑j✝ ∧ leaf d ↑j✝ < 6553600 ∧ CF (leaf d ↑j✝ - 3276800) = d ∧ ∀ j < ↑j✝, leaf d j < leaf d ↑j✝ ∧ ((HI (ID (leaf d j) 0) < LO (ID (leaf d ↑j✝) 0) ∨ HI (ID (leaf d ↑j✝) 0) < LO (ID (leaf d j) 0)) ∨ (HI (ID (leaf d j) 1) < LO (ID (leaf d ↑j✝) 1) ∨ HI (ID (leaf d ↑j✝) 1) < LO (ID (leaf d j) 1)) ∨ HI (ID (leaf d j) 2) < LO (ID (leaf d ↑j✝) 2) ∨ HI (ID (leaf d ↑j✝) 2) < LO (ID (leaf d j) 2))
        --> i : ℕ;  hi : i < 25;  j : ℕ;  hj : j < i;  a : Bx g (25 + i) x;  b : Bx g (25 + j) x  ⊢ False
        rcases f3 i hi j hj with t|t
        --> t : gs (25 + i) ≠ gs (25 + j)
        · exact t (a.1.trans b.1.symm)
        --> t : HI (ID (25 + j) 0) ≤ LO (ID (25 + i) 0)
        · exact absurd (b.2 0).2 (not_lt.2 (t.trans (a.2 0).1))) (fun n h1 h2 => by
        --> n : ℕ;  h1 : 25 ≤ n;  h2 : n < 3276800
        --> ⊢ (Bx g (2 * n) x → Bx g (2 * n + 1) x → False) ∧ ∀ s < 2, Bx g (2 * n + s) x → Bx g n x
        obtain ⟨t1,t2,t3⟩ := (f4 n h2).resolve_left (not_lt.2 h1)
        --> t1 : AX n < 3;  t2 : HI (ID (2 * n) (AX n)) ≤ LO (ID (2 * n + 1) (AX n))
        --> t3 : ∀ s < 2, gs (2 * n + s) = gs n ∧ ∀ k < 3, LO (ID n k) ≤ LO (ID (2 * n + s) k) ∧ HI (ID (2 * n + s) k) ≤ HI (ID n k)
        refine ⟨fun a b => absurd (a.2 ⟨_,t1⟩).2 (not_lt.2 (t2.trans (b.2 ⟨_,t1⟩).1)), fun s hs a => ?_⟩
        --> s : ℕ;  hs : s < 2;  a : Bx g (2 * n + s) x
        obtain ⟨t4,t5⟩ := t3 s hs
        --> t4 : gs (2 * n + s) = gs n
        --> t5 : ∀ k < 3, LO (ID n k) ≤ LO (ID (2 * n + s) k) ∧ HI (ID (2 * n + s) k) ≤ HI (ID n k)
        exact ⟨t4.symm.trans a.1, fun k => ⟨(t5 k k.2).1.trans (a.2 k).1, (a.2 k).2.trans_le (t5 k k.2).2⟩⟩) 3276800 (by norm_num) le_rfl
      --> F : ∀ (a b : ℕ), 3276800 ≤ a → a < b → b < 2 * 3276800 → Bx g a x → Bx g b x → False
      simp only [Nat.reduceMul] at F
      --> F : ∀ (a b : ℕ), 3276800 ≤ a → a < b → b < 6553600 → Bx g a x → Bx g b x → False
      dsimp only at b1 b2
      --> b1 : Bx g (leaf c ↑i) x;  b2 : Bx g (leaf d ↑j) x
      have e : leaf c i = leaf d j := le_antisymm (not_lt.1 fun t => F _ _ r.1 t q.2.1 b2 b1) (not_lt.1 fun t => F _ _ q.1 t r.2.1 b1 b2)
      obtain rfl : c = d := by have := q.2.2.1; rw [e] at this; /-> this : CF (leaf d ↑j - 3276800) = c -/ exact this.symm.trans r.2.2.1
      --> ⊢ (c, i) = (c, j)
      rw [show i = j from le_antisymm (not_lt.1 fun t => (q.2.2.2 j t).1.ne' e) (not_lt.1 fun t => (r.2.2.2 i t).1.ne e)]
  --> ⊢ ∑ c ∈ range K, ∑ i, ∑ j < i, DD (wd (d3 (leaf c ↑i))) (wd (d3 (leaf c ↑j))) ≤ ofReal (↑K * U)
  · have S {s : Finset ℕ} {a : ℕ → ℝ} {b : ℕ → ENNReal} (h : ∀ i ∈ s, 0 ≤ a i ∧ b i ≤ ofReal (a i)) : 0 ≤ ∑ i ∈ s, a i ∧ ∑ i ∈ s, b i ≤ ofReal (∑ i ∈ s, a i) :=
      ⟨sum_nonneg fun i k => (h i k).1, by rw [ENNReal.ofReal_sum_of_nonneg fun i k => (h i k).1]; /-> s : Finset ℕ;  a : ℕ → ℝ;  b : ℕ → ENNReal;  h : ∀ i ∈ s, 0 ≤ a i ∧ b i ≤ ofReal (a i)  ⊢ ∑ i ∈ s, b i ≤ ∑ i ∈ s, ofReal (a i) -/ exact sum_le_sum fun i k => (h i k).2⟩
    rw [div_le_iff₀' (by norm_num), ← eK] at hc
    --> hc : ∑ c ∈ range K, ∑ i ∈ range 25, ∑ j ∈ range i, cost (leaf c i) (leaf c j) ≤ ↑K * U
    refine le_trans (S fun c h => ?_).2 (ENNReal.ofReal_le_ofReal hc)
    --> c : ℕ;  h : c ∈ range K
    --> ⊢ 0 ≤ ∑ i ∈ range 25, ∑ j ∈ range i, cost (leaf c i) (leaf c j) ∧ … ≤ ofReal (∑ i ∈ range 25, ∑ j ∈ range i, cost (leaf c i) (leaf c j))
    rw [sum_tri 25 fun i j => DD (wd (d3 (leaf c i))) (wd (d3 (leaf c j)))]
    --> ⊢ … ∧ ∑ i ∈ range 25, ∑ j ∈ range i, DD (wd (d3 (leaf c i))) (wd (d3 (leaf c j))) ≤ …
    refine S fun i hi => S fun j hj => ?_
    --> i : ℕ;  hi : i ∈ range 25;  j : ℕ;  hj : j ∈ range i
    --> ⊢ 0 ≤ cost (leaf c i) (leaf c j) ∧ … ≤ ofReal (cost (leaf c i) (leaf c j))
    rw [mem_range] at h hi hj
    --> h : c < K;  hi : i < 25;  hj : j < i
    apply pair_up (ok c h i hi) (ok c h j (hj.trans hi))
    --> ⊢ 0 < gap1 (ID (leaf c i) 0) (ID (leaf c j) 0) + gap1 (ID (leaf c i) 1) (ID (leaf c j) 1) + gap1 (ID (leaf c i) 2) (ID (leaf c j) 2)
    have g := fun k => gap_nn (ID (leaf c i) k) (ID (leaf c j) k)
    --> g : ∀ (k : ℕ), 0 ≤ gap1 (ID (leaf c i) k) (ID (leaf c j) k)
    rcases ((f6 c h i hi).2.2.2 j hj).2 with t|t|t <;> linarith only [gap_pos t, g 0, g 1, g 2]
end Sol
end
end
section
open MeasureTheory Numerics
open Finset hiding box
noncomputable section
namespace Sol

def Bs (t : ℝ) (p : ℕ) : ℝ := ∑ n ∈ range 3, bc p n*t^n
def of (h t : ℝ) (p : ℕ) : ℝ := h*(p-1/2-t)
lemma s3 (f : ℕ → ℝ) : ∑ i ∈ range 3, f i = f 0+f 1+f 2 := by simp [sum_range_succ]
lemma Bs_e (t) : Bs t 0 = (1-t)^2/2 ∧ Bs t 1 = 1/2+t*(1-t) ∧ Bs t 2 = t^2/2 := by
  refine ⟨?_,?_,?_⟩ <;> norm_num [Bs, s3, bc] <;> ring
def I1 (t : ℝ) : Prop := 0 ≤ t ∧ t ≤ 1
lemma Bs_nn {t} (h : I1 t) {p} (hp : p < 3) : 0 ≤ Bs t p := by
  have := h.1; have := sub_nonneg.2 h.2
  --> this✝ : 0 ≤ t;  this : 0 ≤ 1 - t
  interval_cases p <;> simp only [Bs_e] <;> positivity
def bm (t : ℝ) (n : ℕ) : ℝ := ∑ p ∈ range 3, Bs t p*(p-1/2-t)^n
def b2 (h e t s : ℝ) (n : ℕ) : ℝ := ∑ p ∈ range 3, ∑ q ∈ range 3, Bs t p*Bs s q*(of h t p-of e s q)^n
lemma bm_b {t} (h : I1 t) : |bm t 3| ≤ 0.0482 ∧ bm t 4 ≤ 1/4 ∧ bm t 6 ≤ 1/4 := by
  obtain ⟨a,b⟩ := h
  --> a : 0 ≤ t;  b : t ≤ 1
  have b := sub_nonneg.2 b
  --> b : 0 ≤ 1 - t
  have c := mul_nonneg a b
  --> c : 0 ≤ t * (1 - t)
  have d := sq_nonneg (t-1/2)
  --> d : 0 ≤ (t - 1 / 2) ^ 2
  simp only [bm, s3, Bs_e, abs_le]; push_cast
  refine ⟨⟨?_,?_⟩,?_,?_⟩
  --> ⊢ -482e-4 ≤ (1 - t) ^ 2 / 2 * (0 - 1 / 2 - t) ^ 3 + (1 / 2 + t * (1 - t)) * (1 - 1 / 2 - t) ^ 3 + t ^ 2 / 2 * (2 - 1 / 2 - t) ^ 3
  · linarith [mul_nonneg (sq_nonneg (t-0.2113)) (show 0 ≤ 1.0774-t by linarith), mul_nonneg (sq_nonneg (t-0.7887)) (show 0 ≤ 0.0774+t by linarith)]
  --> ⊢ (1 - t) ^ 2 / 2 * (0 - 1 / 2 - t) ^ 3 + (1 / 2 + t * (1 - t)) * (1 - 1 / 2 - t) ^ 3 + t ^ 2 / 2 * (2 - 1 / 2 - t) ^ 3 ≤ 482e-4
  · linarith [mul_nonneg (sq_nonneg (t-0.2113)) (show 0 ≤ 1.0774-t by linarith), mul_nonneg (sq_nonneg (t-0.7887)) (show 0 ≤ 0.0774+t by linarith)]
  --> ⊢ (1 - t) ^ 2 / 2 * (0 - 1 / 2 - t) ^ 4 + (1 / 2 + t * (1 - t)) * (1 - 1 / 2 - t) ^ 4 + t ^ 2 / 2 * (2 - 1 / 2 - t) ^ 4 ≤ 1 / 4
  · linarith [mul_nonneg c d]
  --> ⊢ (1 - t) ^ 2 / 2 * (0 - 1 / 2 - t) ^ 6 + (1 / 2 + t * (1 - t)) * (1 - 1 / 2 - t) ^ 6 + t ^ 2 / 2 * (2 - 1 / 2 - t) ^ 6 ≤ 1 / 4
  · have e := mul_nonneg c d
    --> e : 0 ≤ t * (1 - t) * (t - 1 / 2) ^ 2
    linarith [mul_nonneg e c, mul_nonneg e d, mul_nonneg d d]
structure Mo (v k : ℝ) (a : ℕ → ℝ) : Prop where
  m0 : a 0 = 1
  m1 : a 1 = 0
  m2 : a 2 = v
  m3 : |a 3| ≤ 0.0482*k
  m4 : a 4 ≤ 4*v^2
  m6 : a 6 ≤ 20*v^3
lemma b2_mo {h e t s} (hh : 0 < h) (he : 0 < e) (ht : I1 t) (hs : I1 s) : Mo ((h^2+e^2)/4) (h^3+e^3) (b2 h e t s) := by
  obtain ⟨a3,a4,a6⟩ := bm_b ht
  --> a3 : |bm t 3| ≤ 482e-4;  a4 : bm t 4 ≤ 1 / 4;  a6 : bm t 6 ≤ 1 / 4
  obtain ⟨b3,b4,b6⟩ := bm_b hs
  --> b3 : |bm s 3| ≤ 482e-4;  b4 : bm s 4 ≤ 1 / 4;  b6 : bm s 6 ≤ 1 / 4
  obtain ⟨e0,e1,e2,e3,e4,e6⟩ : b2 h e t s 0 = 1 ∧ b2 h e t s 1 = 0 ∧ b2 h e t s 2 = (h^2+e^2)/4 ∧ b2 h e t s 3 = h^3*bm t 3-e^3*bm s 3 ∧
      b2 h e t s 4 = h^4*bm t 4+e^4*bm s 4+3/8*h^2*e^2 ∧
      b2 h e t s 6 = h^6*bm t 6+e^6*bm s 6+15/4*h^4*e^2*bm t 4+15/4*h^2*e^4*bm s 4+20*h^3*e^3*(-(bm t 3*bm s 3)) := by
    simp only [b2, bm, s3, Bs_e, of]; push_cast
    refine ⟨?_,?_,?_,?_,?_,?_⟩ <;> ring
  refine ⟨e0,e1,e2,?_,?_,?_⟩
  --> ⊢ |b2 h e t s 3| ≤ 482e-4 * (h ^ 3 + e ^ 3)
  · rw [e3]; refine (abs_sub _ _).trans ?_
    --> ⊢ |h ^ 3 * bm t 3| + |e ^ 3 * bm s 3| ≤ 482e-4 * (h ^ 3 + e ^ 3)
    rw [abs_mul, abs_mul, abs_of_pos (pow_pos hh 3), abs_of_pos (pow_pos he 3)]
    --> ⊢ h ^ 3 * |bm t 3| + e ^ 3 * |bm s 3| ≤ 482e-4 * (h ^ 3 + e ^ 3)
    grw [a3,b3]; /-> ⊢ h ^ 3 * 482e-4 + e ^ 3 * 482e-4 ≤ 482e-4 * (h ^ 3 + e ^ 3) -/ linarith
  --> ⊢ b2 h e t s 4 ≤ 4 * ((h ^ 2 + e ^ 2) / 4) ^ 2
  · rw [e4]; grw [a4,b4]; /-> ⊢ h ^ 4 * (1 / 4) + e ^ 4 * (1 / 4) + 3 / 8 * h ^ 2 * e ^ 2 ≤ 4 * ((h ^ 2 + e ^ 2) / 4) ^ 2 -/ linarith [sq_nonneg (h*e)]
  --> ⊢ b2 h e t s 6 ≤ 20 * ((h ^ 2 + e ^ 2) / 4) ^ 3
  · rw [e6]; grw [a4,b4,a6,b6,neg_le_abs, abs_mul, a3,b3]
    --> ⊢ h ^ 6 * (1 / 4) + e ^ 6 * (1 / 4) + 15 / 4 * h ^ 4 * e ^ 2 * (1 / 4) + 15 / 4 * h ^ 2 * e ^ 4 * (1 / 4) + 20 * h ^ 3 * e ^ 3 * (482e-4 * 482e-4) ≤ 20 * ((h ^ 2 + e ^ 2) / 4) ^ 3
    linarith [sq_nonneg (h^3-e^3), sq_nonneg (h^3), sq_nonneg (e^3)]
lemma p3_b {a k n : ℝ} (h : |a| ≤ k) (hn : n^2 ≤ 1) : a*((3*n-5*n^3)/2) ≤ k*(0.34+0.66*n^2) := by
  have q (n : ℝ) (hn : n^2 ≤ 1) : (3*n-5*n^3)/2 ≤ 0.34+0.66*n^2 := by
    have : 0 ≤ n+1 := by nlinarith
    linarith [mul_nonneg this (sq_nonneg (n-0.368))]
  refine (le_abs_self _).trans ?_
  --> ⊢ |a * ((3 * n - 5 * n ^ 3) / 2)| ≤ k * (0.34 + 0.66 * n ^ 2)
  rw [abs_mul]
  --> ⊢ |a| * |(3 * n - 5 * n ^ 3) / 2| ≤ k * (0.34 + 0.66 * n ^ 2)
  exact mul_le_mul h (abs_le.2 ⟨by linarith [q (-n) (by linarith)], q n hn⟩) (abs_nonneg _) ((abs_nonneg _).trans h)
lemma mom_b {v k n0 n1 n2 u : ℝ} {a b c} (ha : Mo v k a) (hb : Mo v k b) (hc : Mo v k c) (hv : 0 < v) (hu : 0 < u)
    (hn : n0^2+n1^2+n2^2=1) : ev (PL n0 n1 n2 u (1.27*u^4) (u^4/(29.16*v))) a b c ≤ 1+0.081*k*u^3+27.6*v^2*u^4 := by
  rw [ev_mom _ _ _ _ _ _ ha.m0 hb.m0 hc.m0 ha.m1 hb.m1 hc.m1, ha.m2, hb.m2, hc.m2]
  --> ⊢ 1 + u ^ 2 * (v * (3 * n0 ^ 2 - 1) + v * (3 * n1 ^ 2 - 1) + v * (3 * n2 ^ 2 - 1)) / 2 + u ^ 3 * (a 3 * ((3 * n0 - 5 * n0 ^ 3) / 2) + b 3 * ((3 * n1 - 5 * n1 ^ 3) / 2) + c 3 * ((3 * n2 - 5 * n2 ^ 3) / 2)) + 1.27 * u ^ 4 * (a 4 + b 4 + c 4 + 2 * (v * v + v * v + v * v)) + u ^ 4 / (29.16 * v) * (a 6 + b 6 + c 6 + 3 * (a 4 * (v + v) + b 4 * (v + v) + c 4 * (v + v)) + 6 * (v * v * v)) ≤ …
  have := sq_nonneg n0; have := sq_nonneg n1; have := sq_nonneg n2
  --> this✝¹ : 0 ≤ n0 ^ 2;  this✝ : 0 ≤ n1 ^ 2;  this : 0 ≤ n2 ^ 2
  have hk : 0 ≤ k := by linarith [abs_nonneg (a 3), ha.m3]
  grw [p3_b ha.m3 (by linarith), p3_b hb.m3 (by linarith), p3_b hc.m3 (by linarith), ha.m4, hb.m4, hc.m4, ha.m6, hb.m6, hc.m6]
  --> ⊢ … + u ^ 3 * (482e-4 * k * (0.34 + 0.66 * n0 ^ 2) + 482e-4 * k * (0.34 + 0.66 * n1 ^ 2) + 482e-4 * k * (0.34 + 0.66 * n2 ^ 2)) + 1.27 * u ^ 4 * (4 * v ^ 2 + 4 * v ^ 2 + 4 * v ^ 2 + 2 * (v * v + v * v + v * v)) + u ^ 4 / (29.16 * v) * (20 * v ^ 3 + 20 * v ^ 3 + 20 * v ^ 3 + 3 * (4 * v ^ 2 * (v + v) + 4 * v ^ 2 * (v + v) + 4 * v ^ 2 * (v + v)) + 6 * (v * v * v)) ≤ …
  rw [show n2^2 = 1-n0^2-n1^2 by linarith]
  --> ⊢ 1 + u ^ 2 * (… + v * (3 * (1 - n0 ^ 2 - n1 ^ 2) - 1)) / 2 + u ^ 3 * (… + 482e-4 * k * (0.34 + 0.66 * (1 - n0 ^ 2 - n1 ^ 2))) + … + … ≤ …
  have : 0 ≤ k*u^3 := by positivity
  have : 0 ≤ v^2*u^4 := by positivity
  have : u^4/(29.16*v)*v^3*29.16 = v^2*u^4 := by field_simp
  generalize u^4/(29.16*v) = z at *
  --> z : ℝ;  this : z * v ^ 3 * 29.16 = v ^ 2 * u ^ 4  ⊢ (long)
  linarith
lemma low0 {p q g : ℝ} (h : p^2 ≤ q) (hq : q ≤ 1) (hg : 0 ≤ g) (k : g^2*(1+2*p+q) ≤ 1) (hq1 : q < 1) :
    g ≤ T3 p q+q^2*(1.27+q*g^2/1.08) := by
  have q0 := (sq_nonneg p).trans h
  --> q0 : 0 ≤ q
  have : 0 < 1+2*p+q := by
    have : 0 < 1+p := by nlinarith
    nlinarith
  obtain ⟨D,hD,e⟩ : ∃ D, 0 < D ∧ D^2 = 1+2*p+q := ⟨_, Real.sqrt_pos.2 this, Real.sq_sqrt this.le⟩
  have t := tay1 hD.le e h hq
  --> t : 1 ≤ D * T3 p q + q ^ 2
  obtain ⟨s,s0,s1,-⟩ := tay0 hD.le e h
  --> s : ℝ;  s0 : 0 ≤ s;  s1 : q = (D - 1) ^ 2 + s
  have a : g*D ≤ 1 := le_of_sq_le_sq (by rw [mul_pow, e]; linarith) zero_le_one
  have b : g*(1-q^2) ≤ T3 p q := le_of_mul_le_mul_left (by
    --> ⊢ D * (g * (1 - q ^ 2)) ≤ D * T3 p q
    linarith [mul_le_mul_of_nonneg_right a (show 0 ≤ 1-q^2 by nlinarith)]) hD
  have c : g ≤ 1.27+q*g^2/1.08 := by
    rw [s1, show (1.08:ℝ) = 27/25 by norm_num]; /-> ⊢ g ≤ 1.27 + ((D - 1) ^ 2 + s) * g ^ 2 / (27 / 25) -/ linarith [sq_nonneg (g*(1-D)-0.54), mul_nonneg s0 (sq_nonneg g)]
  linarith [mul_le_mul_of_nonneg_left c (sq_nonneg q)]
lemma low1 {a b c u g v x y z : ℝ} (hu : 0 < u) (hv : 0 < v) (h : (a*u)^2+(b*u)^2+(c*u)^2=1) (hg : 0 ≤ g)
    (k : g^2*((a+x)^2+(b+y)^2+(c+z)^2) ≤ 1) (hq : u^2*(x^2+y^2+z^2) < 1) (cap : g^2*(27*v) ≤ 1) :
    g ≤ u*ev (PL (a*u) (b*u) (c*u) u (1.27*u^4) (u^4/(29.16*v))) (x^·) (y^·) (z^·) := by
  obtain ⟨g,rfl⟩ : ∃ t, g = u*t := ⟨g/u, by field_simp⟩
  --> ⊢ u * g ≤ u * ev (PL (a * u) (b * u) (c * u) u (1.27 * u ^ 4) (u ^ 4 / (29.16 * v))) (fun x_1 => x ^ x_1) (fun x => y ^ x) fun x => z ^ x
  have t := low0 (g := g) (cs3 h u x y z) hq.le (nonneg_of_mul_nonneg_right hg hu) (by linear_combination k-g^2*h) hq
  --> t : g ≤ T3 (u * (a * u * x + b * u * y + c * u * z)) (u ^ 2 * (x ^ 2 + y ^ 2 + z ^ 2)) + (u ^ 2 * (x ^ 2 + y ^ 2 + z ^ 2)) ^ 2 * (1.27 + u ^ 2 * (x ^ 2 + y ^ 2 + z ^ 2) * g ^ 2 / 1.08)
  refine mul_le_mul_of_nonneg_left ?_ hu.le
  --> ⊢ g ≤ ev (PL (a * u) (b * u) (c * u) u (1.27 * u ^ 4) (u ^ 4 / (29.16 * v))) (fun x_1 => x ^ x_1) (fun x => y ^ x) fun x => z ^ x
  rw [ev_pt]
  --> ⊢ g ≤ T3 (u * (a * u * x + b * u * y + c * u * z)) (u ^ 2 * (x ^ 2 + y ^ 2 + z ^ 2)) + 1.27 * u ^ 4 * (x ^ 2 + y ^ 2 + z ^ 2) ^ 2 + u ^ 4 / (29.16 * v) * (x ^ 2 + y ^ 2 + z ^ 2) ^ 3
  rw [← le_div_iff₀ (by positivity)] at cap
  --> cap : (u * g) ^ 2 ≤ 1 / (27 * v)
  have := mul_le_mul_of_nonneg_left cap (show 0 ≤ u^4*(x^2+y^2+z^2)^3/1.08 by positivity)
  --> this : u ^ 4 * (x ^ 2 + y ^ 2 + z ^ 2) ^ 3 / 1.08 * (u * g) ^ 2 ≤ u ^ 4 * (x ^ 2 + y ^ 2 + z ^ 2) ^ 3 / 1.08 * (1 / (27 * v))
  linear_combination t+this

abbrev Ix := ℕ × ℕ × ℕ
def J : Finset Ix := range 3 ×ˢ range 3 ×ˢ range 3
lemma memJ {p : Ix} : p ∈ J ↔ p.1 < 3 ∧ p.2.1 < 3 ∧ p.2.2 < 3 := by simp [J]
def W (t : Fin 3 → ℝ) (p : Ix) : ℝ := Bs (t 0) p.1*Bs (t 1) p.2.1*Bs (t 2) p.2.2
lemma W_nn {t} (h : ∀ k, I1 (t k)) {p} (hp : p ∈ J) : 0 ≤ W t p :=
  mul_nonneg (mul_nonneg (Bs_nn (h 0) (memJ.1 hp).1) (Bs_nn (h 1) (memJ.1 hp).2.1)) (Bs_nn (h 2) (memJ.1 hp).2.2)
lemma sumJ (a b c : ℕ → ℝ) : ∑ p ∈ J, a p.1*b p.2.1*c p.2.2 = (∑ i ∈ range 3, a i)*(∑ i ∈ range 3, b i)*(∑ i ∈ range 3, c i) := by
  simp only [J, sum_product, ← mul_sum, ← sum_mul]
lemma W_sum (t) : ∑ p ∈ J, W t p = 1 := by
  have (t : ℝ) : ∑ i ∈ range 3, Bs t i = 1 := by simp only [s3, Bs_e]; /-> ⊢ (1 - t) ^ 2 / 2 + (1 / 2 + t * (1 - t)) + t ^ 2 / 2 = 1 -/ ring
  simp only [W]; rw [sumJ]; /-> ⊢ ((∑ i ∈ range 3, Bs (t 0) i) * ∑ i ∈ range 3, Bs (t 1) i) * ∑ i ∈ range 3, Bs (t 2) i = 1 -/ simp [this]
def Ex (t s : Fin 3 → ℝ) (f : Ix → Ix → ℝ) : ℝ := ∑ p ∈ J, W t p*∑ q ∈ J, W s q*f p q
lemma Ex_c (t s c) : Ex t s (fun _ _ => c) = c := by simp [Ex, ← sum_mul, W_sum]
lemma Ex_add (t s f g) : Ex t s (fun p q => f p q+g p q) = Ex t s f+Ex t s g := by simp [Ex, mul_add, sum_add_distrib]
lemma Ex_mul (t s c f) : Ex t s (fun p q => c*f p q) = c*Ex t s f := by simp only [Ex, mul_left_comm _ c, ← mul_sum]
lemma Ex_le {t s f g} (ht : ∀ k, I1 (t k)) (hs : ∀ k, I1 (s k)) (h : ∀ p ∈ J, ∀ q ∈ J, f p q ≤ g p q) : Ex t s f ≤ Ex t s g :=
  sum_le_sum fun p hp => mul_le_mul_of_nonneg_left (sum_le_sum fun q hq => mul_le_mul_of_nonneg_left (h p hp q hq) (W_nn hs hq)) (W_nn ht hp)
lemma Ex_nest (t s f) : Ex t s f = ∑ i ∈ range 3, ∑ p ∈ range 3, ∑ j ∈ range 3, ∑ q ∈ range 3, ∑ k ∈ range 3, ∑ r ∈ range 3,
    W t (i,j,k)*(W s (p,q,r)*f (i,j,k) (p,q,r)) := by
  simp only [Ex, J, sum_product, mul_sum]
  --> ⊢ ∑ x ∈ range 3, ∑ x_1 ∈ range 3, ∑ y ∈ range 3, ∑ x_2 ∈ range 3, ∑ x_3 ∈ range 3, ∑ i ∈ range 3, W t (x, x_1, y) * (W s (x_2, x_3, i) * f (x, x_1, y) (x_2, x_3, i)) = …
  refine sum_congr rfl fun i _ => ?_
  --> i : ℕ;  x✝ : i ∈ range 3
  --> ⊢ ∑ x ∈ range 3, ∑ y ∈ range 3, ∑ x_1 ∈ range 3, ∑ x_2 ∈ range 3, ∑ i_1 ∈ range 3, W t (i, x, y) * (W s (x_1, x_2, i_1) * f (i, x, y) (x_1, x_2, i_1)) = …
  conv_rhs => rw [sum_comm]
  --> ⊢ … = ∑ y ∈ range 3, ∑ x ∈ range 3, ∑ q ∈ range 3, ∑ k ∈ range 3, ∑ r ∈ range 3, W t (i, y, k) * (W s (x, q, r) * f (i, y, k) (x, q, r))
  refine sum_congr rfl fun j _ => ?_
  --> j : ℕ;  x✝ : j ∈ range 3
  --> ⊢ ∑ y ∈ range 3, ∑ x ∈ range 3, ∑ x_1 ∈ range 3, ∑ i_1 ∈ range 3, W t (i, j, y) * (W s (x, x_1, i_1) * f (i, j, y) (x, x_1, i_1)) = ∑ x ∈ range 3, ∑ q ∈ range 3, ∑ k ∈ range 3, ∑ r ∈ range 3, W t (i, j, k) * (W s (x, q, r) * f (i, j, k) (x, q, r))
  rw [sum_comm]; /-> ⊢ ∑ y ∈ range 3, ∑ x ∈ range 3, ∑ x_1 ∈ range 3, ∑ i_1 ∈ range 3, W t (i, j, x) * (W s (y, x_1, i_1) * f (i, j, x) (y, x_1, i_1)) = … -/ exact sum_congr rfl fun p _ => sum_comm
lemma Ex_ev (t s h e L) : Ex t s (fun p q => ev L ((of h (t 0) p.1-of e (s 0) q.1)^·) ((of h (t 1) p.2.1-of e (s 1) q.2.1)^·) ((of h (t 2) p.2.2-of e (s 2) q.2.2)^·))
    = ev L (b2 h e (t 0) (s 0)) (b2 h e (t 1) (s 1)) (b2 h e (t 2) (s 2)) := by
  induction L with
  --> ⊢ (Ex t s fun p q => ev [] … … …) = ev [] (b2 h e (t 0) (s 0)) (b2 h e (t 1) (s 1)) (b2 h e (t 2) (s 2))
  | nil => simp only [ev_nil, Ex_c]
  | cons a L ih =>
    --> a : ℝ × ℕ × ℕ × ℕ
    --> ih : (Ex t s fun p q => ev L (fun x => (of h (t 0) p.1 - of e (s 0) q.1) ^ x) (fun x => (of h (t 1) p.2.1 - of e (s 1) q.2.1) ^ x) fun x => (of h (t 2) p.2.2 - of e (s 2) q.2.2) ^ x) = ev L (b2 h e (t 0) (s 0)) (b2 h e (t 1) (s 1)) (b2 h e (t 2) (s 2))
    --> ⊢ (Ex t s fun p q => ev (a :: L) … … …) = ev (a :: L) (b2 h e (t 0) (s 0)) (b2 h e (t 1) (s 1)) (b2 h e (t 2) (s 2))
    simp only [ev_cons]; rw [Ex_add, ih, Ex_mul]; congr 2
    --> ⊢ (Ex t s fun p q => (of h (t 0) p.1 - of e (s 0) q.1) ^ a.2.1 * … ^ a.2.2.1 * … ^ a.2.2.2) = b2 h e (t 0) (s 0) a.2.1 * b2 h e (t 1) (s 1) a.2.2.1 * b2 h e (t 2) (s 2) a.2.2.2
    unfold b2 Ex; rw [← sumJ]; refine sum_congr rfl fun p _ => ?_
    --> p : Ix;  x✝ : p ∈ J
    --> ⊢ W t p * ∑ q ∈ J, W s q * (fun p q => …) p q = ((∑ q ∈ range 3, Bs (t 0) p.1 * Bs (s 0) q * (of h (t 0) p.1 - of e (s 0) q) ^ a.2.1) * ∑ q ∈ range 3, Bs (t 1) p.2.1 * Bs (s 1) q * (of h (t 1) p.2.1 - of e (s 1) q) ^ a.2.2.1) * ∑ q ∈ range 3, Bs (t 2) p.2.2 * Bs (s 2) q * (of h (t 2) p.2.2 - of e (s 2) q) ^ a.2.2.2
    rw [← sumJ, mul_sum]; refine sum_congr rfl fun q _ => ?_
    --> q : Ix;  x✝ : q ∈ J
    --> ⊢ W t p * (W s q * …) = Bs (t 0) p.1 * Bs (s 0) q.1 * (of h (t 0) p.1 - of e (s 0) q.1) ^ a.2.1 * (Bs (t 1) p.2.1 * Bs (s 1) q.2.1 * (of h (t 1) p.2.1 - of e (s 1) q.2.1) ^ a.2.2.1) * (Bs (t 2) p.2.2 * Bs (s 2) q.2.2 * (of h (t 2) p.2.2 - of e (s 2) q.2.2) ^ a.2.2.2)
    unfold W; /-> ⊢ Bs (t 0) p.1 * Bs (t 1) p.2.1 * Bs (t 2) p.2.2 * (Bs (s 0) q.1 * Bs (s 1) q.2.1 * Bs (s 2) q.2.2 * …) = … -/ ring
def Good (h e K D : ℝ) : Prop := ∃ k g, K ≤ k ∧ 0 ≤ k ∧ k+err h e k ≤ g ∧ g^2*D ≤ 1 ∧ g^2*(27/4*(h+e)^2) ≤ 1
lemma of_b {h e t s : ℝ} (hh : 0 < h) (he : 0 < e) (ht : I1 t) (hs : I1 s) {p q} (hp : p < 3) (hq : q < 3) :
    (of h t p-of e s q)^2 ≤ (3/2*(h+e))^2 := by
  have k {h t : ℝ} (hh : 0 < h) (ht : I1 t) {p} (hp : p < 3) : -(3/2*h) ≤ of h t p ∧ of h t p ≤ 3/2*h := by
    obtain ⟨a,b⟩ := ht
    --> ht : I1 t✝;  a : 0 ≤ t;  b : t ≤ 1
    unfold of; /-> ⊢ -(3 / 2 * h) ≤ h * (↑p - 1 / 2 - t) ∧ h * (↑p - 1 / 2 - t) ≤ 3 / 2 * h -/ interval_cases p <;> push_cast <;> constructor <;> nlinarith
  have a := k hh ht hp; have b := k he hs hq
  --> a : -(3 / 2 * h) ≤ of h t p ∧ of h t p ≤ 3 / 2 * h
  --> b : -(3 / 2 * e) ≤ of e s q ∧ of e s q ≤ 3 / 2 * e
  apply sq_le_sq' <;> linarith [a.1,a.2,b.1,b.2]
lemma core {h e a b c u : ℝ} {t s K} (hh : 0 < h) (he : 0 < e) (ht : ∀ k, I1 (t k)) (hs : ∀ k, I1 (s k)) (hu : 0 < u)
    (n : (a*u)^2+(b*u)^2+(c*u)^2=1)
    (G : ∀ p ∈ J, ∀ q ∈ J, Good h e (K p q) ((a+(of h (t 0) p.1-of e (s 0) q.1))^2+(b+(of h (t 1) p.2.1-of e (s 1) q.2.1))^2+(c+(of h (t 2) p.2.2-of e (s 2) q.2.2))^2)) :
    Ex t s K ≤ u := by
  have en {k} (_ : 0 ≤ k) : 0 ≤ err h e k := by unfold err; /-> ⊢ 0 ≤ 81e-3 * (h ^ 3 + e ^ 3) * k ^ 4 + 27.6 * ((h ^ 2 + e ^ 2) / 4) ^ 2 * k ^ 5 -/ positivity
  rcases le_or_gt 1 (u^2*(27/4*(h+e)^2)) with c1|c1
  --> c1 : 1 ≤ u ^ 2 * (27 / 4 * (h + e) ^ 2)
  · refine (Ex_le ht hs fun p hp q hq => ?_).trans (Ex_c t s u).le
    --> p : Ix;  hp : p ∈ J;  q : Ix;  hq : q ∈ J  ⊢ K p q ≤ u
    obtain ⟨k,g,g1,g2,g3,g4,g5⟩ := G p hp q hq
    --> k g : ℝ;  g1 : K p q ≤ k;  g2 : 0 ≤ k;  g3 : k + err h e k ≤ g
    --> g4 : g ^ 2 * ((a + (of h (t 0) p.1 - of e (s 0) q.1)) ^ 2 + (b + (of h (t 1) p.2.1 - of e (s 1) q.2.1)) ^ 2 + (c + (of h (t 2) p.2.2 - of e (s 2) q.2.2)) ^ 2) ≤ 1
    --> g5 : g ^ 2 * (27 / 4 * (h + e) ^ 2) ≤ 1
    have : g ≤ u := le_of_sq_le_sq (le_of_mul_le_mul_right (g5.trans c1) (by positivity)) hu.le
    linarith [en g2]
  --> c1 : u ^ 2 * (27 / 4 * (h + e) ^ 2) < 1
  have hv : 0 < (h^2+e^2)/4 := by positivity
  have m := mom_b (b2_mo hh he (ht 0) (hs 0)) (b2_mo hh he (ht 1) (hs 1)) (b2_mo hh he (ht 2) (hs 2)) hv hu n
  --> m : ev (PL (a * u) (b * u) (c * u) u (1.27 * u ^ 4) (u ^ 4 / (29.16 * ((h ^ 2 + e ^ 2) / 4)))) (b2 h e (t 0) (s 0)) (b2 h e (t 1) (s 1)) (b2 h e (t 2) (s 2)) ≤ 1 + 81e-3 * (h ^ 3 + e ^ 3) * u ^ 3 + 27.6 * ((h ^ 2 + e ^ 2) / 4) ^ 2 * u ^ 4
  have m := mul_le_mul_of_nonneg_left m hu.le
  --> m : u * … ≤ u * (1 + 81e-3 * (h ^ 3 + e ^ 3) * u ^ 3 + …)
  rw [← Ex_ev, ← Ex_mul] at m
  --> m : (Ex t s fun p q => u * ev … (fun x => (of h (t 0) p.1 - of e (s 0) q.1) ^ x) (fun x => (of h (t 1) p.2.1 - of e (s 1) q.2.1) ^ x) fun x => (of h (t 2) p.2.2 - of e (s 2) q.2.2) ^ x) ≤ …
  let S := 1+4*0.081*(h^3+e^3)*u^3+5*27.6*((h^2+e^2)/4)^2*u^4
  have hS : 0 < S := by positivity
  have m2 := le_trans (Ex_le (f := fun p q => S*K p q+(u+err h e u-S*u)) ht hs fun p hp q hq => by
    --> p : Ix;  hp : p ∈ J;  q : Ix;  hq : q ∈ J
    --> ⊢ S * K p q + (u + err h e u - S * u) ≤ u * ev (PL (a * u) (b * u) (c * u) u (1.27 * u ^ 4) (u ^ 4 / (29.16 * ((h ^ 2 + e ^ 2) / 4)))) (fun x => (of h (t 0) p.1 - of e (s 0) q.1) ^ x) (fun x => (of h (t 1) p.2.1 - of e (s 1) q.2.1) ^ x) fun x => (of h (t 2) p.2.2 - of e (s 2) q.2.2) ^ x
    obtain ⟨k,g,g1,g2,g3,g4,g5⟩ := G p hp q hq
    --> k g : ℝ;  g1 : K p q ≤ k;  g2 : 0 ≤ k;  g3 : k + err h e k ≤ g
    --> g4 : g ^ 2 * ((a + (of h (t 0) p.1 - of e (s 0) q.1)) ^ 2 + (b + (of h (t 1) p.2.1 - of e (s 1) q.2.1)) ^ 2 + (c + (of h (t 2) p.2.2 - of e (s 2) q.2.2)) ^ 2) ≤ 1
    --> g5 : g ^ 2 * (27 / 4 * (h + e) ^ 2) ≤ 1
    rw [memJ] at hp hq
    --> hp : p.1 < 3 ∧ p.2.1 < 3 ∧ p.2.2 < 3;  hq : q.1 < 3 ∧ q.2.1 < 3 ∧ q.2.2 < 3
    refine le_trans ?_ (low1 hu hv n (by linarith only [en g2, g2, g3]) g4 (lt_of_le_of_lt ?_ c1) (le_trans ?_ g5))
    --> ⊢ S * K p q + (u + err h e u - S * u) ≤ g
    · have x : 0 ≤ (k-u)^2*(0.081*(h^3+e^3)*(k^2+2*k*u+3*u^2)+27.6*((h^2+e^2)/4)^2*(k^3+2*k^2*u+3*k*u^2+4*u^3)) := by positivity
      have y := mul_le_mul_of_nonneg_left g1 hS.le
      --> y : S * K p q ≤ S * k
      simp only [S, err] at y g3 ⊢
      --> g3 : k + (81e-3 * (h ^ 3 + e ^ 3) * k ^ 4 + 27.6 * ((h ^ 2 + e ^ 2) / 4) ^ 2 * k ^ 5) ≤ g
      --> y : (1 + 4 * 81e-3 * (h ^ 3 + e ^ 3) * u ^ 3 + 5 * 27.6 * ((h ^ 2 + e ^ 2) / 4) ^ 2 * u ^ 4) * K p q ≤ (1 + 4 * 81e-3 * (h ^ 3 + e ^ 3) * u ^ 3 + 5 * 27.6 * ((h ^ 2 + e ^ 2) / 4) ^ 2 * u ^ 4) * k
      --> ⊢ (1 + 4 * 81e-3 * (h ^ 3 + e ^ 3) * u ^ 3 + 5 * 27.6 * ((h ^ 2 + e ^ 2) / 4) ^ 2 * u ^ 4) * K p q + (u + (81e-3 * (h ^ 3 + e ^ 3) * u ^ 4 + 27.6 * ((h ^ 2 + e ^ 2) / 4) ^ 2 * u ^ 5) - (1 + 4 * 81e-3 * (h ^ 3 + e ^ 3) * u ^ 3 + 5 * 27.6 * ((h ^ 2 + e ^ 2) / 4) ^ 2 * u ^ 4) * u) ≤ g
      linear_combination x+y+g3
    --> ⊢ u ^ 2 * ((of h (t 0) p.1 - of e (s 0) q.1) ^ 2 + … ^ 2 + … ^ 2) ≤ u ^ 2 * (27 / 4 * (h + e) ^ 2)
    · refine mul_le_mul_of_nonneg_left ?_ (sq_nonneg _)
      --> ⊢ … + … ≤ 27 / 4 * (h + e) ^ 2
      linarith only [of_b hh he (ht 0) (hs 0) hp.1 hq.1, of_b hh he (ht 1) (hs 1) hp.2.1 hq.2.1, of_b hh he (ht 2) (hs 2) hp.2.2 hq.2.2]
    --> ⊢ g ^ 2 * (27 * ((h ^ 2 + e ^ 2) / 4)) ≤ g ^ 2 * (27 / 4 * (h + e) ^ 2)
    · exact mul_le_mul_of_nonneg_left (by linarith only [mul_pos hh he]) (sq_nonneg _)) m
  --> m2 : (Ex t s fun p q => S * K p q + (u + err h e u - S * u)) ≤ u * (1 + 81e-3 * (h ^ 3 + e ^ 3) * u ^ 3 + 27.6 * ((h ^ 2 + e ^ 2) / 4) ^ 2 * u ^ 4)
  rw [Ex_add, Ex_mul, Ex_c, err] at m2
  --> m2 : S * Ex t s K + (u + (81e-3 * (h ^ 3 + e ^ 3) * u ^ 4 + 27.6 * ((h ^ 2 + e ^ 2) / 4) ^ 2 * u ^ 5) - S * u) ≤ …
  exact le_of_mul_le_mul_left (by linarith only [m2]) hS
end Sol
end
end
section
open MeasureTheory Numerics
open Finset hiding box
noncomputable section
namespace Sol

def fv (a k : ℕ) : ℝ := F a k-16777216
def dot (f g : ℕ → ℝ) : ℝ := ∑ k ∈ range (2*48), f k*g k
lemma mu_e (a b k) : mu (PA a k+PB b k) = (F a (2*k)+F b (2*k+1))*(F a (2*k+1)+F b (2*k)) := by
  have h (a k) : F a k < 33554432 := Nat.mod_lt _ (by norm_num)
  have q (x y z w : ℕ) (_ : x < 33554432) (_ : z < 33554432) : mu ((x+274877906944*y)+(z+274877906944*w)) = (x+z)*(y+w) := by
    unfold mu; /-> ⊢ … % 4294967296 * ((x + 274877906944 * y + (z + 274877906944 * w)) / 274877906944) = (x + z) * (y + w) -/ exact congrArg₂ _ (by omega) (by omega)
  rw [PA, PB]; /-> ⊢ mu (F a (2 * k) + 274877906944 * F a (2 * k + 1) + (F b (2 * k + 1) + 274877906944 * F b (2 * k))) = … -/ exact q _ _ _ _ (h _ _) (h _ _)
lemma SS_e (a b) : (SS a b : ℝ) = dot (fv a) (fv b)+AA a+AA b-48*2^49 := by
  have : SS a b = ∑ k ∈ range 48, mu (PA a k+PB b k) := by simp only [SS, sum_range_succ, sum_range_zero, zero_add]
  rw [this, dot, AA, AA, show (48:ℝ) = (48:ℕ) by norm_num]
  --> ⊢ ↑(∑ k ∈ range 48, mu (PA a k + PB b k)) = ∑ k ∈ range (2 * 48), fv a k * fv b k + ↑(∑ k ∈ range 48, (F a (2 * k) * F a (2 * k + 1) + 16777216 * (F a (2 * k) + F a (2 * k + 1)))) + ↑(∑ k ∈ range 48, (F b (2 * k) * F b (2 * k + 1) + 16777216 * (F b (2 * k) + F b (2 * k + 1)))) - ↑48 * 2 ^ 49
  generalize (48:ℕ) = n
  --> n : ℕ
  --> ⊢ ↑(∑ k ∈ range n, mu (PA a k + PB b k)) = ∑ k ∈ range (2 * n), fv a k * fv b k + ↑(∑ k ∈ range n, …) + ↑(∑ k ∈ range n, …) - ↑n * 2 ^ 49
  simp only [mu_e]; push_cast
  --> ⊢ ∑ x ∈ range n, (↑(F a (2 * x)) + ↑(F b (2 * x + 1))) * (↑(F a (2 * x + 1)) + ↑(F b (2 * x))) = … + ∑ x ∈ range n, (↑(F a (2 * x)) * ↑(F a (2 * x + 1)) + 16777216 * (↑(F a (2 * x)) + ↑(F a (2 * x + 1)))) + ∑ x ∈ range n, (↑(F b (2 * x)) * ↑(F b (2 * x + 1)) + 16777216 * (↑(F b (2 * x)) + ↑(F b (2 * x + 1)))) - ↑n * 2 ^ 49
  induction n with
  --> ⊢ ∑ x ∈ range 0, … = ∑ k ∈ range (2 * 0), fv a k * fv b k + ∑ x ∈ range 0, … + ∑ x ∈ range 0, … - ↑0 * 2 ^ 49
  | zero => simp
  --> ih : ∑ x ∈ range n, (↑(F a (2 * x)) + ↑(F b (2 * x + 1))) * (↑(F a (2 * x + 1)) + ↑(F b (2 * x))) = ∑ k ∈ range (2 * n), fv a k * fv b k + ∑ x ∈ range n, (↑(F a (2 * x)) * ↑(F a (2 * x + 1)) + 16777216 * (↑(F a (2 * x)) + ↑(F a (2 * x + 1)))) + ∑ x ∈ range n, (↑(F b (2 * x)) * ↑(F b (2 * x + 1)) + 16777216 * (↑(F b (2 * x)) + ↑(F b (2 * x + 1)))) - ↑n * 2 ^ 49
  --> ⊢ ∑ x ∈ range (n + 1), … = ∑ k ∈ range (2 * (n + 1)), fv a k * fv b k + ∑ x ∈ range (n + 1), … + ∑ x ∈ range (n + 1), … - ↑(n + 1) * 2 ^ 49
  | succ n ih => rw [show 2*(n+1) = 2*n+1+1 by ring]; simp only [sum_range_succ]; rw [ih]; simp only [fv]; push_cast; ring
def dd (a b : ℕ) : ℕ := NN a+NN b-(NX 0 a*(2*NX 0 b)+NX 1 a*(2*NX 1 b)+NX 2 a*(2*NX 2 b))
def bd (a b : ℕ) : ℕ := bad (SS a b+OM a+OM b) (8*NL a+NL b) (dd a b)
def ac (B a b : ℕ) : ℕ → ℕ
  | 0 => B
  | k+1 => ac B a b k-((PA a k+PB b k)%4294967296)*((PA a k+PB b k)/274877906944)
lemma bd_e (a b B) (hB : 48*2^52 ≤ B) : bd a b = bad2 (OM b+(OM a+B)) (ac B a b 48) (8*NL a+NL b) (dd a b) := by
  have e : SS a b = ∑ k ∈ range 48, mu (PA a k+PB b k) := by simp only [SS, sum_range_succ, sum_range_zero, zero_add]
  have h (n) : ac B a b n = B-∑ k ∈ range n, mu (PA a k+PB b k) := by
    induction n with
    --> ⊢ ac B a b 0 = B - ∑ k ∈ range 0, mu (PA a k + PB b k)
    | zero => rfl
    --> ih : ac B a b n = B - ∑ k ∈ range n, mu (PA a k + PB b k)
    --> ⊢ ac B a b (n + 1) = B - ∑ k ∈ range (n + 1), mu (PA a k + PB b k)
    | succ n ih => rw [ac, ih, sum_range_succ, Nat.sub_sub, mu]
  have l : SS a b ≤ B := by
    have h (a k) : F a k < 33554432 := Nat.mod_lt _ (by norm_num)
    have h2 (a k b j) : F a k+F b j ≤ 2^26 := by have := h a k; have := h b j; /-> this✝ : F a k < 33554432;  this : F b j < 33554432 -/ omega
    rw [e]; /-> ⊢ ∑ k ∈ range 48, mu (PA a k + PB b k) ≤ B -/ refine le_trans (sum_le_sum fun k _ => (mu_e a b k).trans_le (Nat.mul_le_mul (h2 ..) (h2 ..))) (le_trans (by norm_num) hB)
  have q (o s l d) : bad2 o s l d = bad (o-s) l d := by rw [bad2, bad]
  rw [q, h, ← e, bd, show OM b+(OM a+B)-(B-SS a b) = SS a b+OM a+OM b by clear * - l; omega]
lemma tile_e (c b) : tile c b = ∑ i ∈ range 1024, ∑ t ∈ range 8, bd (c*1024+i) (b+t) := by
  simp only [fun a b => bd_e a b 13835058055282163712 (by norm_num), sum_range_succ _ 7, sum_range_succ _ 6, sum_range_succ _ 5, sum_range_succ _ 4, sum_range_succ _ 3, sum_range_succ _ 2, sum_range_succ _ 1, sum_range_one, ac, dd]
  delta tile
  with_reducible rfl
lemma hh_pos (l) : 0 < hh l := by unfold hh; /-> ⊢ 0 < 115e-4 * 2.0 ^ l -/ positivity
lemma kap_pos : 0 < kap := by unfold kap; positivity
lemma sc_pos : 0 < sc := div_pos kap_pos (by norm_num)
def KK (a b : ℕ) : ℝ := sc*(dot (fv a) (fv b)+WI a+WI b)
def D2 (a b : ℕ) : ℝ := (ps (NX 0 a)-ps (NX 0 b))^2+(ps (NX 1 a)-ps (NX 1 b))^2+(ps (NX 2 a)-ps (NX 2 b))^2
lemma csub (a b : ℕ) : (a:ℝ)-b ≤ (a-b:ℕ) := by
  rw [sub_le_iff_le_add]; exact_mod_cast le_tsub_add
lemma cdiv (a b : ℕ) (h : 0 < b) : (a:ℝ)+1 ≤ b*((a/b:ℕ)+1) := by exact_mod_cast Nat.lt_mul_div_succ a h
lemma bad_good (H : Facts) {s l m d} (hl : l < 8) (hm : m < 8) (h : bad s (8*l+m) d = 0) {K D : ℝ} (hK : K = sc*(s-2^61)) (hD : D ≤ 0.00575^2*d) :
    Good (hh l) (hh m) K D := by
  obtain ⟨-,c1,c2⟩ := H.2.2.2.2.2.2.2.2.1 l hl m hm
  --> c1 : (kap * ↑(CAP (8 * l + m))) ^ 2 * (27 / 4 * (hh l + hh m) ^ 2) ≤ 1
  --> c2 : ∀ j < CAP (8 * l + m) / 16384 + 1, kap + err (hh l) (hh m) (kap * ↑(16384 * (j + 1))) ≤ kap * ↑(ER (8 * l + m) j)
  rw [bad] at h
  --> h : (if (s - 2305843009213693952) / 2097152 + ER (8 * l + m) ((s - 2305843009213693952) / 2097152 / 16384) ≤ CAP (8 * l + m) ∧ ((s - 2305843009213693952) / 2097152 + ER (8 * l + m) ((s - 2305843009213693952) / 2097152 / 16384)) * ((s - 2305843009213693952) / 2097152 + ER (8 * l + m) ((s - 2305843009213693952) / 2097152 / 16384)) * d ≤ 4611686018427387904 then 0 else 1) = 0
  have a := csub s 2305843009213693952
  --> a : ↑s - ↑2305843009213693952 ≤ ↑(s - 2305843009213693952)
  generalize s-2305843009213693952 = r at *
  --> r : ℕ
  --> h : (if r / 2097152 + ER (8 * l + m) (r / 2097152 / 16384) ≤ CAP (8 * l + m) ∧ (r / 2097152 + ER (8 * l + m) (r / 2097152 / 16384)) * (r / 2097152 + ER (8 * l + m) (r / 2097152 / 16384)) * d ≤ 4611686018427387904 then 0 else 1) = 0
  --> a : ↑s - ↑2305843009213693952 ≤ ↑r
  have b := cdiv r 2097152 (by norm_num)
  --> b : ↑r + 1 ≤ ↑2097152 * (↑(r / 2097152) + 1)
  generalize r/2097152 = k at *
  --> k : ℕ
  --> h : (if k + ER (8 * l + m) (k / 16384) ≤ CAP (8 * l + m) ∧ (k + ER (8 * l + m) (k / 16384)) * (k + ER (8 * l + m) (k / 16384)) * d ≤ 4611686018427387904 then 0 else 1) = 0
  --> b : ↑r + 1 ≤ ↑2097152 * (↑k + 1)
  simp only [ite_eq_left_iff, one_ne_zero, imp_false, not_not] at h
  --> h : k + ER (8 * l + m) (k / 16384) ≤ CAP (8 * l + m) ∧ (k + ER (8 * l + m) (k / 16384)) * (k + ER (8 * l + m) (k / 16384)) * d ≤ 4611686018427387904
  have c2 := c2 (k/16384) (by have := h.1; /-> this : k + ER (8 * l + m) (k / 16384) ≤ CAP (8 * l + m)  ⊢ k / 16384 < CAP (8 * l + m) / 16384 + 1 -/ omega)
  --> c2 : kap + err (hh l) (hh m) (kap * ↑(16384 * (k / 16384 + 1))) ≤ kap * ↑(ER (8 * l + m) (k / 16384))
  have c := cdiv k 16384 (by norm_num)
  --> c : ↑k + 1 ≤ ↑16384 * (↑(k / 16384) + 1)
  generalize ER (8*l+m) (k/16384) = E at *
  --> E : ℕ;  h : k + E ≤ CAP (8 * l + m) ∧ (k + E) * (k + E) * d ≤ 4611686018427387904
  --> c2 : kap + err (hh l) (hh m) (kap * ↑(16384 * (k / 16384 + 1))) ≤ kap * ↑E
  generalize k/16384 = j at *
  --> j : ℕ;  c : ↑k + 1 ≤ ↑16384 * (↑j + 1)
  --> c2 : kap + err (hh l) (hh m) (kap * ↑(16384 * (j + 1))) ≤ kap * ↑E
  obtain ⟨h1,h2⟩ := h
  --> h1 : k + E ≤ CAP (8 * l + m);  h2 : (k + E) * (k + E) * d ≤ 4611686018427387904
  have := kap_pos; have := hh_pos l; have := hh_pos m
  --> this✝¹ : 0 < kap;  this✝ : 0 < hh l;  this : 0 < hh m
  replace h1 := (Nat.cast_le (α := ℝ)).2 h1
  --> h1 : ↑(k + E) ≤ ↑(CAP (8 * l + m))
  replace h2 := (Nat.cast_le (α := ℝ)).2 h2
  --> h2 : ↑((k + E) * (k + E) * d) ≤ ↑4611686018427387904
  push_cast at a b c c2 h1 h2
  --> a : ↑s - 2305843009213693952 ≤ ↑r;  b : ↑r + 1 ≤ 2097152 * (↑k + 1);  c : ↑k + 1 ≤ 16384 * (↑j + 1)
  --> c2 : kap + err (hh l) (hh m) (kap * (16384 * (↑j + 1))) ≤ kap * ↑E;  h1 : ↑k + ↑E ≤ ↑(CAP (8 * l + m))
  --> h2 : (↑k + ↑E) * (↑k + ↑E) * ↑d ≤ 4611686018427387904
  refine ⟨kap*(k+1), kap*(k+E), ?_, by positivity, ?_, ?_, le_trans (by gcongr) c1⟩
  --> ⊢ K ≤ kap * (↑k + 1)
  · rw [hK, sc, kap]; norm_num; /-> ⊢ 125 / 3236962232172544 * (↑s - 2305843009213693952) ≤ 125 / 1543503872 * (↑k + 1) -/ linarith only [a,b]
  --> ⊢ kap * (↑k + 1) + err (hh l) (hh m) (kap * (↑k + 1)) ≤ kap * (↑k + ↑E)
  · have : err (hh l) (hh m) (kap*(k+1)) ≤ err (hh l) (hh m) (kap*(16384*(j+1))) := by unfold err; /-> ⊢ 81e-3 * (hh l ^ 3 + hh m ^ 3) * (kap * (↑k + 1)) ^ 4 + 27.6 * ((hh l ^ 2 + hh m ^ 2) / 4) ^ 2 * (kap * (↑k + 1)) ^ 5 ≤ 81e-3 * (hh l ^ 3 + hh m ^ 3) * (kap * (16384 * (↑j + 1))) ^ 4 + 27.6 * ((hh l ^ 2 + hh m ^ 2) / 4) ^ 2 * (kap * (16384 * (↑j + 1))) ^ 5 -/ grw [c]
    linarith only [this,c2]
  --> ⊢ (kap * (↑k + ↑E)) ^ 2 * D ≤ 1
  · grw [hD]; rw [kap]; norm_num; /-> ⊢ (125 / 1543503872 * (↑k + ↑E)) ^ 2 * (529 / 16000000 * ↑d) ≤ 1 -/ linarith only [h2]
lemma good (H : Facts) {a b} (ha : a < NK*1024) (hb : b < NK*1024) : Good (hh (NL a)) (hh (NL b)) (KK a b) (D2 a b) := by
  wlog h : b ≤ a generalizing a b
  --> this : ∀ {a b : ℕ}, a < NK * 1024 → b < NK * 1024 → b ≤ a → Good (hh (NL a)) (hh (NL b)) (KK a b) (D2 a b)
  --> h : ¬b ≤ a
  · obtain ⟨k,g,g1,g2,g3,g4,g5⟩ := this hb ha (by omega)
    --> k g : ℝ;  g1 : KK b a ≤ k;  g2 : 0 ≤ k;  g3 : k + err (hh (NL b)) (hh (NL a)) k ≤ g
    --> g4 : g ^ 2 * D2 b a ≤ 1;  g5 : g ^ 2 * (27 / 4 * (hh (NL b) + hh (NL a)) ^ 2) ≤ 1
    refine ⟨k,g,?_,g2,?_,?_,by linarith only [g5]⟩
    --> ⊢ KK a b ≤ k
    · have : dot (fv a) (fv b) = dot (fv b) (fv a) := sum_congr rfl fun _ _ => mul_comm _ _
      rw [KK] at g1 ⊢; rw [this]; /-> g1 : sc * (dot (fv b) (fv a) + WI b + WI a) ≤ k  ⊢ sc * (dot (fv b) (fv a) + WI a + WI b) ≤ k -/ linarith only [g1]
    --> ⊢ k + err (hh (NL a)) (hh (NL b)) k ≤ g
    · unfold err at *; /-> g3 : k + (81e-3 * (hh (NL b) ^ 3 + hh (NL a) ^ 3) * k ^ 4 + 27.6 * ((hh (NL b) ^ 2 + hh (NL a) ^ 2) / 4) ^ 2 * k ^ 5) ≤ g  ⊢ k + (81e-3 * (hh (NL a) ^ 3 + hh (NL b) ^ 3) * k ^ 4 + 27.6 * ((hh (NL a) ^ 2 + hh (NL b) ^ 2) / 4) ^ 2 * k ^ 5) ≤ g -/ linarith only [g3]
    --> ⊢ g ^ 2 * D2 a b ≤ 1
    · unfold D2 at *; linarith only [g4]
  --> h : b ≤ a
  have ⟨_,_,_,_,_,_,_,f1,_,_,_,_,_,f2,_⟩ := H
  --> left✝¹¹ : ∀ v < NI, VG v < 8 ∧ LO v ≤ HI v ∧ 0 < M0 v ∧ LO v ≤ MU v ∧ MU v ≤ HI v
  --> left✝¹⁰ : ∀ n < 6553600, ∀ k < 3, ID n k < NI ∧ VG (ID n k) = gs n ∧ VK (ID n k) = k
  --> left✝⁹ : ∀ i < 25, ∀ j < i, gs (25 + i) ≠ gs (25 + j) ∨ HI (ID (25 + j) 0) ≤ LO (ID (25 + i) 0)
  --> left✝⁸ : ∀ n < 3276800, n < 25 ∨ AX n < 3 ∧ HI (ID (2 * n) (AX n)) ≤ LO (ID (2 * n + 1) (AX n)) ∧ ∀ s < 2, gs (2 * n + s) = gs n ∧ ∀ k < 3, LO (ID n k) ≤ LO (ID (2 * n + s) k) ∧ HI (ID (2 * n + s) k) ≤ HI (ID n k)
  --> left✝⁷ : ∀ n < 6553600, n < 3276800 ∨ 0.99999999999 / 131072 ≤ GQ (gs n) * (M0 (ID n 0) * M0 (ID n 1) * M0 (ID n 2))
  --> left✝⁶ : ∀ c < 131072, ∀ i < 25, 3276800 ≤ leaf c i ∧ leaf c i < 6553600 ∧ CF (leaf c i - 3276800) = c ∧ ∀ j < i, leaf c j < leaf c i ∧ ((HI (ID (leaf c j) 0) < LO (ID (leaf c i) 0) ∨ HI (ID (leaf c i) 0) < LO (ID (leaf c j) 0)) ∨ (HI (ID (leaf c j) 1) < LO (ID (leaf c i) 1) ∨ HI (ID (leaf c i) 1) < LO (ID (leaf c j) 1)) ∨ HI (ID (leaf c j) 2) < LO (ID (leaf c i) 2) ∨ HI (ID (leaf c i) 2) < LO (ID (leaf c j) 2))
  --> left✝⁵ : (∑ c ∈ range 131072, ∑ i ∈ range 25, ∑ j ∈ range i, cost (leaf c i) (leaf c j)) / 131072 ≤ 126.81010
  --> f1 : ∀ a < NK * 1024, NL a < 8 ∧ WI a ≤ 17592186044416
  --> left✝⁴ : ∀ l < 8, ∀ m < 8, CAP (8 * l + m) < 134217728 ∧ (kap * ↑(CAP (8 * l + m))) ^ 2 * (27 / 4 * (hh l + hh m) ^ 2) ≤ 1 ∧ ∀ j < CAP (8 * l + m) / 16384 + 1, kap + err (hh l) (hh m) (kap * ↑(16384 * (j + 1))) ≤ kap * ↑(ER (8 * l + m) j)
  --> left✝³ : ∀ c < NC, ∀ k < 3, IL (CV k c) = CL c ∧ BL (c / 512) k ≤ XL c k ∧ XH c k ≤ BH (c / 512) k ∧ 2 ^ CL c ≤ XL c k
  --> left✝² : ∀ c < NC, ∀ i < 3, ∀ j < 3, ∀ k < 3, ND c i j k < NK * 1024 ∧ NL (ND c i j k) = CL c ∧ NX 0 (ND c i j k) = knot c 0 i ∧ NX 1 (ND c i j k) = knot c 1 j ∧ NX 2 (ND c i j k) = knot c 2 k
  --> left✝¹ : ∀ c < NC, ∀ g < c / 512 + 1, ((XH c 0 ≤ BL g 0 ∨ BH g 0 ≤ XL c 0) ∨ (XH c 1 ≤ BL g 1 ∨ BH g 1 ≤ XL c 1) ∨ XH c 2 ≤ BL g 2 ∨ BH g 2 ≤ XL c 2) ∨ ∀ i < 512, c ≤ 512 * g + i ∨ (XH c 0 ≤ XL (512 * g + i) 0 ∨ XH (512 * g + i) 0 ≤ XL c 0) ∨ (XH c 1 ≤ XL (512 * g + i) 1 ∨ XH (512 * g + i) 1 ≤ XL c 1) ∨ XH c 2 ≤ XL (512 * g + i) 2 ∨ XH (512 * g + i) 2 ≤ XL c 2
  --> left✝ : 126.65245 ≤ sc / 2 * ∑ c ∈ range NC, cell c - 600 * (sc * 17592186044416)
  --> f2 : ∀ c < NK, ∀ b < (c + 1) * 128, tile c (8 * b) = 0;  right✝ : True
  have t := f2 (a/1024) (by omega) (b/8) (by omega)
  --> t : tile (a / 1024) (8 * (b / 8)) = 0
  rw [tile_e] at t
  --> t : ∑ i ∈ range 1024, ∑ t ∈ range 8, bd (a / 1024 * 1024 + i) (8 * (b / 8) + t) = 0
  have t := sum_eq_zero_iff.1 (sum_eq_zero_iff.1 t (a%1024) (mem_range.2 (by omega))) (b%8) (mem_range.2 (by omega))
  --> t : bd (a / 1024 * 1024 + a % 1024) (8 * (b / 8) + b % 8) = 0
  rw [Nat.div_add_mod, Nat.div_add_mod', bd] at t
  --> t : bad (SS a b + OM a + OM b) (8 * NL a + NL b) (dd a b) = 0
  refine bad_good H (f1 a ha).1 (f1 b hb).1 t ?_ ?_
  --> ⊢ KK a b = sc * (↑(SS a b + OM a + OM b) - 2 ^ 61)
  · rw [KK, WI, WI]; push_cast; rw [SS_e]; /-> ⊢ sc * (dot (fv a) (fv b) + (↑(OM a) + ↑(AA a) - 1166432303488958464) + (↑(OM b) + ↑(AA b) - 1166432303488958464)) = sc * (dot (fv a) (fv b) + ↑(AA a) + ↑(AA b) - 48 * 2 ^ 49 + ↑(OM a) + ↑(OM b) - 2 ^ 61) -/ ring
  --> ⊢ D2 a b ≤ 575e-5 ^ 2 * ↑(dd a b)
  · rw [dd]; grw [← csub]; simp only [D2, ps, NN]; push_cast; apply le_of_eq; /-> ⊢ (575e-5 * (↑(NX 0 a) - 4096) - 575e-5 * (↑(NX 0 b) - 4096)) ^ 2 + (575e-5 * (↑(NX 1 a) - 4096) - 575e-5 * (↑(NX 1 b) - 4096)) ^ 2 + (575e-5 * (↑(NX 2 a) - 4096) - 575e-5 * (↑(NX 2 b) - 4096)) ^ 2 = 575e-5 ^ 2 * (↑(NX 0 a) ^ 2 + ↑(NX 1 a) ^ 2 + ↑(NX 2 a) ^ 2 + (↑(NX 0 b) ^ 2 + ↑(NX 1 b) ^ 2 + ↑(NX 2 b) ^ 2) - (↑(NX 0 a) * (2 * ↑(NX 0 b)) + ↑(NX 1 a) * (2 * ↑(NX 1 b)) + ↑(NX 2 a) * (2 * ↑(NX 2 b)))) -/ ring

def nd (c : ℕ) (p : Ix) : ℕ := ND c p.1 p.2.1 p.2.2
def lc (c : ℕ) (x : Space) (k : Fin 3) : ℝ := (x k-ps (XL c k))/hh (CL c)
def InC (c : ℕ) (x : Space) : Prop := ∀ k : Fin 3, ps (XL c k) ≤ x k ∧ x k < ps (XL c k)+hh (CL c)
lemma InC.i {c x} (h : InC c x) (k) : I1 (lc c x k) :=
  ⟨div_nonneg (sub_nonneg.2 (h k).1) (hh_pos _).le, (div_le_one (hh_pos _)).2 (by linarith [(h k).2])⟩
lemma hh_e (l) : hh l = 0.0115*2^l := by unfold hh; /-> ⊢ 115e-4 * 2.0 ^ l = 115e-4 * 2 ^ l -/ norm_num
lemma nd_ok (H : Facts) {c p} (hc : c < NC) (hp : p ∈ J) (x : Space) : nd c p < NK*1024 ∧ NL (nd c p) = CL c ∧
    ps (NX 0 (nd c p)) = x 0+of (hh (CL c)) (lc c x 0) p.1 ∧ ps (NX 1 (nd c p)) = x 1+of (hh (CL c)) (lc c x 1) p.2.1 ∧
    ps (NX 2 (nd c p)) = x 2+of (hh (CL c)) (lc c x 2) p.2.2 := by
  obtain ⟨-,-,-,-,-,-,-,-,-,f1,f2,-⟩ := H
  --> f1 : ∀ c < NC, ∀ k < 3, IL (CV k c) = CL c ∧ BL (c / 512) k ≤ XL c k ∧ XH c k ≤ BH (c / 512) k ∧ 2 ^ CL c ≤ XL c k
  --> f2 : ∀ c < NC, ∀ i < 3, ∀ j < 3, ∀ k < 3, ND c i j k < NK * 1024 ∧ NL (ND c i j k) = CL c ∧ NX 0 (ND c i j k) = knot c 0 i ∧ NX 1 (ND c i j k) = knot c 1 j ∧ NX 2 (ND c i j k) = knot c 2 k
  rw [memJ] at hp
  --> hp : p.1 < 3 ∧ p.2.1 < 3 ∧ p.2.2 < 3
  obtain ⟨a,b,e0,e1,e2⟩ := f2 c hc _ hp.1 _ hp.2.1 _ hp.2.2
  --> a : ND c p.1 p.2.1 p.2.2 < NK * 1024;  b : NL (ND c p.1 p.2.1 p.2.2) = CL c
  --> e0 : NX 0 (ND c p.1 p.2.1 p.2.2) = knot c 0 p.1;  e1 : NX 1 (ND c p.1 p.2.1 p.2.2) = knot c 1 p.2.1
  --> e2 : NX 2 (ND c p.1 p.2.1 p.2.2) = knot c 2 p.2.2
  have (k : Fin 3) (i) : ps (knot c k i) = x k+of (hh (CL c)) (lc c x k) i := by
    rw [of, lc, mul_sub, mul_div_cancel₀ _ (hh_pos _).ne', ps, ps, knot, Nat.cast_sub (le_add_right (f1 c hc k k.2).2.2.2), hh_e]
    --> ⊢ 575e-5 * (↑(XL c ↑k + 2 * 2 ^ CL c * i) - ↑(2 ^ CL c) - 4096) = x.ofLp k + (115e-4 * 2 ^ CL c * (↑i - 1 / 2) - (x.ofLp k - 575e-5 * (↑(XL c ↑k) - 4096)))
    push_cast; /-> ⊢ 575e-5 * (↑(XL c ↑k) + 2 * 2 ^ CL c * ↑i - 2 ^ CL c - 4096) = … -/ ring
  rw [nd, e0, e1, e2]
  --> ⊢ ND c p.1 p.2.1 p.2.2 < NK * 1024 ∧ NL (ND c p.1 p.2.1 p.2.2) = CL c ∧ ps (knot c 0 p.1) = … ∧ ps (knot c 1 p.2.1) = … ∧ ps (knot c 2 p.2.2) = …
  exact ⟨a,b,this 0 _,this 1 _,this 2 _⟩
lemma disj (H : Facts) {c d x} (hc : c < NC) (h : d < c) (a : InC c x) (b : InC d x) : False := by
  obtain ⟨-,-,-,-,-,-,-,-,-,f1,-,f2,-⟩ := H
  --> f1 : ∀ c < NC, ∀ k < 3, IL (CV k c) = CL c ∧ BL (c / 512) k ≤ XL c k ∧ XH c k ≤ BH (c / 512) k ∧ 2 ^ CL c ≤ XL c k
  --> f2 : ∀ c < NC, ∀ g < c / 512 + 1, ((XH c 0 ≤ BL g 0 ∨ BH g 0 ≤ XL c 0) ∨ (XH c 1 ≤ BL g 1 ∨ BH g 1 ≤ XL c 1) ∨ XH c 2 ≤ BL g 2 ∨ BH g 2 ≤ XL c 2) ∨ ∀ i < 512, c ≤ 512 * g + i ∨ (XH c 0 ≤ XL (512 * g + i) 0 ∨ XH (512 * g + i) 0 ≤ XL c 0) ∨ (XH c 1 ≤ XL (512 * g + i) 1 ∨ XH (512 * g + i) 1 ≤ XL c 1) ∨ XH c 2 ≤ XL (512 * g + i) 2 ∨ XH (512 * g + i) 2 ≤ XL c 2
  have q {c d} (a : InC c x) (b : InC d x) (k) (hk : k < 3) : XL c k < XH d k := by
    have := (a ⟨k,hk⟩).1.trans_lt (b ⟨k,hk⟩).2
    --> this : ps (XL c ↑⟨k, hk⟩) < ps (XL d ↑⟨k, hk⟩) + hh (CL d)
    simp only [ps, hh_e] at this
    --> this : 575e-5 * (↑(XL c k) - 4096) < 575e-5 * (↑(XL d k) - 4096) + 115e-4 * 2 ^ CL d
    rw [← Nat.cast_lt (α := ℝ), XH]; push_cast; /-> ⊢ ↑(XL c k) < ↑(XL d k) + 2 * 2 ^ CL d -/ linarith
  have r (k) (hk : k < 3) : ¬(XH c k ≤ BL (d/512) k ∨ BH (d/512) k ≤ XL c k) ∧ ¬(XH c k ≤ XL d k ∨ XH d k ≤ XL c k) := by
    have := q a b k hk; have := q b a k hk; obtain ⟨-,_,_,-⟩ := f1 d (by omega) k hk; /-> this✝ : XL c k < XH d k;  this : XL d k < XH c k;  left✝¹ : BL (d / 512) k ≤ XL d k;  left✝ : XH d k ≤ BH (d / 512) k -/ omega
  have r0 := r 0 (by omega); have r1 := r 1 (by omega); have r2 := r 2 (by omega)
  --> r0 : ¬(XH c 0 ≤ BL (d / 512) 0 ∨ BH (d / 512) 0 ≤ XL c 0) ∧ ¬(XH c 0 ≤ XL d 0 ∨ XH d 0 ≤ XL c 0)
  --> r1 : ¬(XH c 1 ≤ BL (d / 512) 1 ∨ BH (d / 512) 1 ≤ XL c 1) ∧ ¬(XH c 1 ≤ XL d 1 ∨ XH d 1 ≤ XL c 1)
  --> r2 : ¬(XH c 2 ≤ BL (d / 512) 2 ∨ BH (d / 512) 2 ≤ XL c 2) ∧ ¬(XH c 2 ≤ XL d 2 ∨ XH d 2 ≤ XL c 2)
  rcases f2 c hc (d/512) (by omega) with (t|t|t)|t
  --> t : XH c 0 ≤ BL (d / 512) 0 ∨ BH (d / 512) 0 ≤ XL c 0
  · exact r0.1 t
  --> t : XH c 1 ≤ BL (d / 512) 1 ∨ BH (d / 512) 1 ≤ XL c 1
  · exact r1.1 t
  --> t : XH c 2 ≤ BL (d / 512) 2 ∨ BH (d / 512) 2 ≤ XL c 2
  · exact r2.1 t
  --> t : ∀ i < 512, c ≤ 512 * (d / 512) + i ∨ (XH c 0 ≤ XL (512 * (d / 512) + i) 0 ∨ XH (512 * (d / 512) + i) 0 ≤ XL c 0) ∨ (XH c 1 ≤ XL (512 * (d / 512) + i) 1 ∨ XH (512 * (d / 512) + i) 1 ≤ XL c 1) ∨ XH c 2 ≤ XL (512 * (d / 512) + i) 2 ∨ XH (512 * (d / 512) + i) 2 ≤ XL c 2
  have t := t (d%512) (by omega)
  --> t : c ≤ 512 * (d / 512) + d % 512 ∨ (XH c 0 ≤ XL (512 * (d / 512) + d % 512) 0 ∨ XH (512 * (d / 512) + d % 512) 0 ≤ XL c 0) ∨ (XH c 1 ≤ XL (512 * (d / 512) + d % 512) 1 ∨ XH (512 * (d / 512) + d % 512) 1 ≤ XL c 1) ∨ XH c 2 ≤ XL (512 * (d / 512) + d % 512) 2 ∨ XH (512 * (d / 512) + d % 512) 2 ≤ XL c 2
  rw [Nat.div_add_mod] at t
  --> t : c ≤ d ∨ (XH c 0 ≤ XL d 0 ∨ XH d 0 ≤ XL c 0) ∨ (XH c 1 ≤ XL d 1 ∨ XH d 1 ≤ XL c 1) ∨ XH c 2 ≤ XL d 2 ∨ XH d 2 ≤ XL c 2
  rcases t with t|t|t|t
  --> t : c ≤ d
  exacts [not_le.2 h t, r0.2 t, r1.2 t, r2.2 t]
def ff (c : ℕ) (x : Space) (k : ℕ) : ℝ := ∑ p ∈ J, W (lc c x) p*fv (nd c p) k
def ww (c : ℕ) (x : Space) : ℝ := ∑ p ∈ J, W (lc c x) p*WI (nd c p)
lemma Ex_dot (c d x y) : Ex (lc c x) (lc d y) (fun p q => dot (fv (nd c p)) (fv (nd d q))) = dot (ff c x) (ff d y) := by
  unfold dot
  --> ⊢ (Ex (lc c x) (lc d y) fun p q => ∑ k ∈ range (2 * 48), fv (nd c p) k * fv (nd d q) k) = ∑ k ∈ range (2 * 48), ff c x k * ff d y k
  generalize 2*48 = n
  --> n : ℕ
  --> ⊢ (Ex (lc c x) (lc d y) fun p q => ∑ k ∈ range n, fv (nd c p) k * fv (nd d q) k) = ∑ k ∈ range n, ff c x k * ff d y k
  induction n with
  --> ⊢ (Ex (lc c x) (lc d y) fun p q => ∑ k ∈ range 0, fv (nd c p) k * fv (nd d q) k) = ∑ k ∈ range 0, ff c x k * ff d y k
  | zero => simp [Ex_c]
  | succ n ih =>
    --> ih : (Ex (lc c x) (lc d y) fun p q => ∑ k ∈ range n, fv (nd c p) k * fv (nd d q) k) = ∑ k ∈ range n, ff c x k * ff d y k
    --> ⊢ (Ex (lc c x) (lc d y) fun p q => ∑ k ∈ range (n + 1), fv (nd c p) k * fv (nd d q) k) = ∑ k ∈ range (n + 1), ff c x k * ff d y k
    simp only [sum_range_succ]; rw [Ex_add, ih, add_right_inj, ff, ff, sum_mul_sum, Ex]
    --> ⊢ ∑ p ∈ J, W (lc c x) p * ∑ q ∈ J, W (lc d y) q * (fv (nd c p) n * fv (nd d q) n) = ∑ i ∈ J, ∑ j ∈ J, W (lc c x) i * fv (nd c i) n * (W (lc d y) j * fv (nd d j) n)
    simp only [mul_sum]; /-> ⊢ ∑ x_1 ∈ J, ∑ i ∈ J, W (lc c x) x_1 * (W (lc d y) i * (fv (nd c x_1) n * fv (nd d i) n)) = … -/ exact sum_congr rfl fun _ _ => sum_congr rfl fun _ _ => by ring
lemma Ex_l (c x s) : Ex (lc c x) s (fun p _ => WI (nd c p)) = ww c x := by simp only [Ex, ← sum_mul, W_sum, one_mul, ww]
lemma Ex_r (c x s) : Ex s (lc c x) (fun _ p => WI (nd c p)) = ww c x := by simp only [Ex, ← sum_mul, W_sum, one_mul, ww]
def Rep (x : Space) (f : ℕ → ℝ) (w : ℝ) : Prop := (f = 0 ∧ w = -17592186044416) ∨ ∃ c < NC, InC c x ∧ f = ff c x ∧ w = ww c x
lemma Rep.le (H : Facts) {x f w} (h : Rep x f w) : w ≤ 17592186044416 := by
  rcases h with ⟨-,rfl⟩|⟨c,hc,i,-,rfl⟩
  --> ⊢ -17592186044416 ≤ 17592186044416
  · norm_num
  --> c : ℕ;  hc : c < NC;  i : InC c x  ⊢ ww c x ≤ 17592186044416
  · refine (sum_le_sum fun p hp => mul_le_mul_of_nonneg_left (H.2.2.2.2.2.2.2.1 _ (nd_ok H hc hp x).1).2 (W_nn i.i hp)).trans ?_
    --> ⊢ ∑ i ∈ J, W (lc c x) i * 17592186044416 ≤ 17592186044416
    rw [← sum_mul, W_sum, one_mul]
lemma Rep.pair (H : Facts) {x y f g v w} (h : Rep x f v) (k : Rep y g w) : ENNReal.ofReal (sc*(dot f g+v+w)) ≤ (edist x y)⁻¹ := by
  have l1 := h.le H; have l2 := k.le H
  --> l1 : v ≤ 17592186044416;  l2 : w ≤ 17592186044416
  have z {t} (h : t ≤ 0) : ENNReal.ofReal (sc*t) ≤ (edist x y)⁻¹ := by
    rw [ENNReal.ofReal_of_nonpos (mul_nonpos_of_nonneg_of_nonpos sc_pos.le h)]; /-> ⊢ 0 ≤ (edist x y)⁻¹ -/ exact bot_le
  rcases h with ⟨rfl,rfl⟩|⟨c,hc,i,rfl,rfl⟩
  --> l1 : -17592186044416 ≤ 17592186044416
  --> ⊢ ENNReal.ofReal (sc * (dot 0 g + -17592186044416 + w)) ≤ (edist x y)⁻¹
  · apply z; simp [dot]; /-> ⊢ w ≤ 17592186044416 -/ linarith
  --> c : ℕ;  hc : c < NC;  i : InC c x;  l1 : ww c x ≤ 17592186044416
  --> ⊢ ENNReal.ofReal (sc * (dot (ff c x) g + ww c x + w)) ≤ (edist x y)⁻¹
  rcases k with ⟨rfl,rfl⟩|⟨d,hd,j,rfl,rfl⟩
  --> l2 : -17592186044416 ≤ 17592186044416
  --> ⊢ ENNReal.ofReal (sc * (dot (ff c x) 0 + ww c x + -17592186044416)) ≤ (edist x y)⁻¹
  · apply z; simp [dot]; /-> ⊢ ww c x ≤ 17592186044416 -/ linarith
  --> d : ℕ;  hd : d < NC;  j : InC d y;  l2 : ww d y ≤ 17592186044416
  --> ⊢ ENNReal.ofReal (sc * (dot (ff c x) (ff d y) + ww c x + ww d y)) ≤ (edist x y)⁻¹
  by_cases e : x = y
  --> e : x = y
  · simp [e]
  --> e : ¬x = y
  have d0 := dist_pos.2 e
  --> d0 : 0 < dist x y
  rw [edist_dist, ← ENNReal.ofReal_inv_of_pos d0]; apply ENNReal.ofReal_le_ofReal
  --> ⊢ sc * (dot (ff c x) (ff d y) + ww c x + ww d y) ≤ (dist x y)⁻¹
  have := core (K := fun p q => KK (nd c p) (nd d q)) (a := x 0-y 0) (b := x 1-y 1) (c := x 2-y 2) (hh_pos (CL c)) (hh_pos (CL d)) i.i j.i (inv_pos.2 d0)
    (by field_simp; rw [dist3]) fun p hp q hq => by
      --> p : Ix;  hp : p ∈ J;  q : Ix;  hq : q ∈ J
      --> ⊢ Good (hh (CL c)) (hh (CL d)) (KK (nd c p) (nd d q)) ((x.ofLp 0 - y.ofLp 0 + (of (hh (CL c)) (lc c x 0) p.1 - of (hh (CL d)) (lc d y 0) q.1)) ^ 2 + (x.ofLp 1 - y.ofLp 1 + (of (hh (CL c)) (lc c x 1) p.2.1 - of (hh (CL d)) (lc d y 1) q.2.1)) ^ 2 + (x.ofLp 2 - y.ofLp 2 + (of (hh (CL c)) (lc c x 2) p.2.2 - of (hh (CL d)) (lc d y 2) q.2.2)) ^ 2)
      obtain ⟨a,a1,a2,a3,a4⟩ := nd_ok H hc hp x
      --> a : nd c p < NK * 1024;  a1 : NL (nd c p) = CL c
      --> a2 : ps (NX 0 (nd c p)) = x.ofLp 0 + of (hh (CL c)) (lc c x 0) p.1
      --> a3 : ps (NX 1 (nd c p)) = x.ofLp 1 + of (hh (CL c)) (lc c x 1) p.2.1
      --> a4 : ps (NX 2 (nd c p)) = x.ofLp 2 + of (hh (CL c)) (lc c x 2) p.2.2
      obtain ⟨b,b1,b2,b3,b4⟩ := nd_ok H hd hq y
      --> b : nd d q < NK * 1024;  b1 : NL (nd d q) = CL d
      --> b2 : ps (NX 0 (nd d q)) = y.ofLp 0 + of (hh (CL d)) (lc d y 0) q.1
      --> b3 : ps (NX 1 (nd d q)) = y.ofLp 1 + of (hh (CL d)) (lc d y 1) q.2.1
      --> b4 : ps (NX 2 (nd d q)) = y.ofLp 2 + of (hh (CL d)) (lc d y 2) q.2.2
      have := good H a b
      --> this : Good (hh (NL (nd c p))) (hh (NL (nd d q))) (KK (nd c p) (nd d q)) (D2 (nd c p) (nd d q))
      rw [D2,a1,a2,a3,a4,b1,b2,b3,b4] at this
      --> this : Good (hh (CL c)) (hh (CL d)) (KK (nd c p) (nd d q)) ((x.ofLp 0 + of (hh (CL c)) (lc c x 0) p.1 - (y.ofLp 0 + of (hh (CL d)) (lc d y 0) q.1)) ^ 2 + (x.ofLp 1 + of (hh (CL c)) (lc c x 1) p.2.1 - (y.ofLp 1 + of (hh (CL d)) (lc d y 1) q.2.1)) ^ 2 + (x.ofLp 2 + of (hh (CL c)) (lc c x 2) p.2.2 - (y.ofLp 2 + of (hh (CL d)) (lc d y 2) q.2.2)) ^ 2)
      simp only [add_sub_add_comm] at this; /-> this : Good (hh (CL c)) (hh (CL d)) (KK (nd c p) (nd d q)) ((x.ofLp 0 - y.ofLp 0 + (of (hh (CL c)) (lc c x 0) p.1 - of (hh (CL d)) (lc d y 0) q.1)) ^ 2 + (x.ofLp 1 - y.ofLp 1 + (of (hh (CL c)) (lc c x 1) p.2.1 - of (hh (CL d)) (lc d y 1) q.2.1)) ^ 2 + (x.ofLp 2 - y.ofLp 2 + (of (hh (CL c)) (lc c x 2) p.2.2 - of (hh (CL d)) (lc d y 2) q.2.2)) ^ 2) -/ exact this
  --> this : (Ex (lc c x) (lc d y) fun p q => KK (nd c p) (nd d q)) ≤ (dist x y)⁻¹
  simp only [KK] at this
  --> this : (Ex (lc c x) (lc d y) fun p q => sc * (dot (fv (nd c p)) (fv (nd d q)) + WI (nd c p) + WI (nd d q))) ≤ (dist x y)⁻¹
  rwa [Ex_mul, Ex_add, Ex_add, Ex_dot, Ex_l, Ex_r] at this

def i1 (c k : ℕ) (t : ℝ) : ℝ := ind (ps (XL c k)) (ps (XL c k)+hh (CL c)) t
def ce (c : ℕ) (x : Space) : ℝ := i1 c 0 (x 0)*(i1 c 1 (x 1)*(i1 c 2 (x 2)*Ex (lc c x) (lc c x) fun p q => EE (nd c p) (nd c q)))
open Classical in
lemma ce_e (c x) : ce c x = if InC c x then 48*ww c x+(-1)*dot (ff c x) (ff c x)+48*17592186044416 else 0 := by
  have this (a b : ℕ) : EE a b = 48*WI a+(-1)*dot (fv a) (fv b)+48*17592186044416 := by rw [EE, EA, SS_e]; /-> ⊢ 48 * WI a + ↑(AA a) - 27021597764222976 + ↑(48 * 17592186044416) + ↑(AA b) - (dot (fv a) (fv b) + ↑(AA a) + ↑(AA b) - 48 * 2 ^ 49) = … -/ ring
  simp only [ce, i1, ind, boole_mul, ← ite_and, this]
  --> ⊢ (if (ps (XL c 0) ≤ x.ofLp 0 ∧ x.ofLp 0 < ps (XL c 0) + hh (CL c)) ∧ (ps (XL c 1) ≤ x.ofLp 1 ∧ x.ofLp 1 < ps (XL c 1) + hh (CL c)) ∧ ps (XL c 2) ≤ x.ofLp 2 ∧ x.ofLp 2 < ps (XL c 2) + hh (CL c) then Ex (lc c x) (lc c x) fun p q => 48 * WI (nd c p) + -1 * dot (fv (nd c p)) (fv (nd c q)) + 48 * 17592186044416 else 0) = …
  rw [Ex_add, Ex_add, Ex_mul, Ex_mul, Ex_c, Ex_l, Ex_dot]
  --> ⊢ (if … then … else 0) = if InC c x then 48 * ww c x + -1 * dot (ff c x) (ff c x) + 48 * 17592186044416 else 0
  refine if_congr ?_ rfl rfl
  --> ⊢ … ↔ InC c x
  simp [InC, Fin.forall_fin_succ]
def Phi (x : Space) : ℝ := sc/2*∑ c ∈ range NC, ce c x-24*(sc*17592186044416)
lemma rep (H : Facts) (x) : ∃ f w, Rep x f w ∧ Phi x = sc*(24*w-dot f f/2) := by
  by_cases h : ∃ c < NC, InC c x
  --> h : ∃ c < NC, InC c x
  · obtain ⟨c,hc,i⟩ := h
    --> c : ℕ;  hc : c < NC;  i : InC c x
    refine ⟨_,_,.inr ⟨c,hc,i,rfl,rfl⟩,?_⟩
    --> ⊢ Phi x = sc * (24 * ww c x - dot (ff c x) (ff c x) / 2)
    rw [Phi, sum_eq_single_of_mem c (mem_range.2 hc), ce_e, if_pos i]
    --> ⊢ sc / 2 * (48 * ww c x + -1 * dot (ff c x) (ff c x) + 48 * 17592186044416) - 24 * (sc * 17592186044416) = …
    · ring
    --> ⊢ ∀ b ∈ range NC, b ≠ c → ce b x = 0
    · intro d hd n
      --> d : ℕ;  hd : d ∈ range NC;  n : d ≠ c  ⊢ ce d x = 0
      rw [ce_e, if_neg fun j => n.lt_or_gt.elim (fun t => disj H hc t i j) fun t => disj H (mem_range.1 hd) t j i]
  --> h : ¬∃ c < NC, InC c x
  · refine ⟨_,_,.inl ⟨rfl,rfl⟩,?_⟩
    --> ⊢ Phi x = sc * (24 * -17592186044416 - dot 0 0 / 2)
    rw [Phi, sum_eq_zero fun c hc => by rw [ce_e, if_neg fun i => h ⟨c,mem_range.1 hc,i⟩]]
    --> ⊢ sc / 2 * 0 - 24 * (sc * 17592186044416) = sc * (24 * -17592186044416 - dot 0 0 / 2)
    simp [dot]; /-> ⊢ 24 * (sc * 17592186044416) = sc * (24 * 17592186044416) -/ ring
lemma ce_has (H : Facts) {c} (hc : c < NC) : Has (fun x => rho x*ce c x) (cell c) := by
  have T (g k) (hk : k < 3) (p q) : Has (fun t => i1 c k t*ga g k t*(Bs ((t-ps (XL c k))/hh (CL c)) p*Bs ((t-ps (XL c k))/hh (CL c)) q)) (TT g k (CV k c) p q) := by
    refine (Has.sum (range 3) fun n hn => Has.sum (range 3) fun m hm =>
      (has_gm g k (le_add_of_nonneg_right (a := ps (XL c k)) (hh_pos (CL c)).le) (ps (XL c k)) (n := n+m) (by rw [mem_range] at hn hm; omega)).mul (bc p n*bc q m/hh (CL c)^(n+m))).cg (fun t => ?_) ?_
    --> t : ℝ
    --> ⊢ … = ∑ i ∈ range 3, ∑ i_1 ∈ range 3, bc p i * bc q i_1 / hh (CL c) ^ (i + i_1) * (ind (ps (XL c k)) (ps (XL c k) + hh (CL c)) t * (ga g k t * (t - ps (XL c k)) ^ (i + i_1)))
    · generalize t-ps (XL c k) = r
      --> r : ℝ
      --> ⊢ i1 c k t * ga g k t * (Bs (r / hh (CL c)) p * Bs (r / hh (CL c)) q) = ∑ i ∈ range 3, ∑ i_1 ∈ range 3, … * (… * (ga g k t * r ^ (i + i_1)))
      simp only [Bs, s3, i1]; ring
    --> ⊢ TT g k (CV k c) p q = ∑ i ∈ range 3, ∑ i_1 ∈ range 3, bc p i * bc q i_1 / hh (CL c) ^ (i + i_1) * gm g k (ps (XL c k)) (ps (XL c k) + hh (CL c)) (ps (XL c k)) (i + i_1)
    · simp only [TT, TM, (H.2.2.2.2.2.2.2.2.2.1 c hc k hk).1, XL, s3]; ring
  refine (Has.sum (range 8) fun g _ => Has.sum (range 3) fun i _ => Has.sum (range 3) fun p _ => Has.sum (range 3) fun j _ => Has.sum (range 3) fun q _ =>
    Has.sum (range 3) fun k _ => Has.sum (range 3) fun r _ => ((T g 0 (by omega) i p).p3 (T g 1 (by omega) j q) (T g 2 (by omega) k r)).mul (GQ g*EE (ND c i j k) (ND c p q r))).cg (fun x => ?_) ?_
  --> x : Space  ⊢ (long)
  · rw [rho, sum_mul, ce, Ex_nest]; simp only [mul_sum]
    iterate 7 refine sum_congr rfl fun _ _ => ?_
    --> x✝¹² : x✝¹³ ∈ range 8;  x✝¹⁰ : x✝¹¹ ∈ range 3;  x✝⁸ : x✝⁹ ∈ range 3;  x✝⁶ : x✝⁷ ∈ range 3
    --> x✝⁴ : x✝⁵ ∈ range 3;  x✝² : x✝³ ∈ range 3;  x✝ : x✝¹ ∈ range 3  ⊢ (long)
    simp only [W, lc, G3, nd, Fin.val_zero, Fin.val_one, Fin.val_two]; ring
  --> ⊢ cell c = ∑ i ∈ range 8, ∑ i_1 ∈ range 3, ∑ i_2 ∈ range 3, ∑ i_3 ∈ range 3, ∑ i_4 ∈ range 3, ∑ i_5 ∈ range 3, ∑ i_6 ∈ range 3, GQ i * EE (ND c i_1 i_3 i_5) (ND c i_2 i_4 i_6) * (TT i 0 (CV 0 c) i_1 i_2 * TT i 1 (CV 1 c) i_3 i_4 * TT i 2 (CV 2 c) i_5 i_6)
  · simp only [cell, mul_sum]
    --> ⊢ ∑ x ∈ range 8, ∑ x_1 ∈ range 3, ∑ x_2 ∈ range 3, ∑ x_3 ∈ range 3, ∑ x_4 ∈ range 3, ∑ x_5 ∈ range 3, ∑ i ∈ range 3, GQ x * (TT x 0 (CV 0 c) x_1 x_2 * (TT x 1 (CV 1 c) x_3 x_4 * (TT x 2 (CV 2 c) x_5 i * EE (ND c x_1 x_3 x_5) (ND c x_2 x_4 i)))) = …
    iterate 7 refine sum_congr rfl fun _ _ => ?_
    --> x✝¹² : x✝¹³ ∈ range 8;  x✝¹⁰ : x✝¹¹ ∈ range 3;  x✝⁸ : x✝⁹ ∈ range 3;  x✝⁶ : x✝⁷ ∈ range 3
    --> x✝⁴ : x✝⁵ ∈ range 3;  x✝² : x✝³ ∈ range 3;  x✝ : x✝¹ ∈ range 3
    --> ⊢ GQ x✝¹³ * (TT x✝¹³ 0 (CV 0 c) x✝¹¹ x✝⁹ * (TT x✝¹³ 1 (CV 1 c) x✝⁷ x✝⁵ * (TT x✝¹³ 2 (CV 2 c) x✝³ x✝¹ * EE (ND c x✝¹¹ x✝⁷ x✝³) (ND c x✝⁹ x✝⁵ x✝¹)))) = GQ x✝¹³ * EE (ND c x✝¹¹ x✝⁷ x✝³) (ND c x✝⁹ x✝⁵ x✝¹) * (TT x✝¹³ 0 (CV 0 c) x✝¹¹ x✝⁹ * TT x✝¹³ 1 (CV 1 c) x✝⁷ x✝⁵ * TT x✝¹³ 2 (CV 2 c) x✝³ x✝¹)
    ring
lemma Phi_le (H : Facts) (x : Fin 25 → Space) : ENNReal.ofReal (∑ i, Phi (x i)) ≤ Cst x := by
  choose f w r e using fun i => rep H (x i)
  --> f : Fin 25 → ℕ → ℝ;  w : Fin 25 → ℝ;  r : ∀ (i : Fin 25), Rep (x i) (f i) (w i)
  --> e : ∀ (i : Fin 25), Phi (x i) = sc * (24 * w i - dot (f i) (f i) / 2)
  have S {s : Finset (Fin 25)} {a : Fin 25 → ℝ} := le_sum_of_subadditive ENNReal.ofReal (by simp) (fun _ _ => ENNReal.ofReal_add_le) s a
  --> S : ∀ {s : Finset (Fin 25)} {a : Fin 25 → ℝ}, ENNReal.ofReal (∑ i ∈ s, a i) ≤ ∑ i ∈ s, ENNReal.ofReal (a i)
  refine le_trans (ENNReal.ofReal_le_ofReal ?_) (S.trans (sum_le_sum fun i _ => S.trans (sum_le_sum fun j _ => (r i).pair H (r j))))
  --> ⊢ ∑ i, Phi (x i) ≤ ∑ i, ∑ i_1 < i, sc * (dot (f i) (f i_1) + w i + w i_1)
  simp only [e, ← mul_sum]; refine mul_le_mul_of_nonneg_left ?_ sc_pos.le
  --> ⊢ ∑ i, (24 * w i - dot (f i) (f i) / 2) ≤ ∑ i, ∑ i_1 < i, (dot (f i) (f i_1) + w i + w i_1)
  have t := tri (fun i j => dot (f i) (f j)+w i+w j) fun i j => by simp only [dot, mul_comm (f i _)]; /-> i j : Fin 25  ⊢ ∑ x ∈ range (2 * 48), f j x * f i x + w i + w j = ∑ k ∈ range (2 * 48), f j k * f i k + w j + w i -/ ring
  --> t : ∑ i, ∑ j < i, (dot (f i) (f j) + w i + w j) + ∑ i, ∑ j < i, (dot (f i) (f j) + w i + w j) = ∑ i, ∑ j, if i = j then 0 else dot (f i) (f j) + w i + w j
  have p : 0 ≤ ∑ i, ∑ j, dot (f i) (f j) := by
    simp only [dot]; rw [sum_congr rfl fun _ _ => sum_comm, sum_comm]
    --> ⊢ 0 ≤ ∑ y ∈ range (2 * 48), ∑ x, ∑ x_1, f x y * f x_1 y
    exact sum_nonneg fun k _ => by rw [← sum_mul_sum]; /-> k : ℕ;  x✝ : k ∈ range (2 * 48)  ⊢ 0 ≤ (∑ i, f i k) * ∑ j, f j k -/ exact mul_self_nonneg _
  have q (i j : Fin 25) (a : ℝ) : (if i = j then 0 else a) = a-if i = j then a else 0 := by split_ifs <;> simp
  generalize ∑ i, ∑ j ∈ Iio i, (dot (f i) (f j)+w i+w j) = X at *
  --> X : ℝ;  t : X + X = ∑ i, ∑ j, if i = j then 0 else dot (f i) (f j) + w i + w j
  --> ⊢ ∑ i, (24 * w i - dot (f i) (f i) / 2) ≤ X
  simp only [q, sum_sub_distrib, sum_ite_eq, mem_univ, if_true, sum_add_distrib, sum_const, card_univ, Fintype.card_fin, nsmul_eq_mul, ← mul_sum, ← sum_div] at t ⊢
  --> t : X + X = ∑ x, ∑ x_1, dot (f x) (f x_1) + ↑25 * ∑ x, w x + ↑25 * ∑ x, w x - (∑ x, dot (f x) (f x) + ∑ x, w x + ∑ x, w x)
  --> ⊢ 24 * ∑ i, w i - (∑ i, dot (f i) (f i)) / 2 ≤ X
  push_cast at t; /-> t : X + X = ∑ x, ∑ x_1, dot (f x) (f x_1) + 25 * ∑ x, w x + 25 * ∑ x, w x - … -/ linarith only [t,p]
lemma lower (H : Facts) {P} (h : Adm P) : ENNReal.ofReal (sc/2*∑ c ∈ range NC, cell c-600*(sc*17592186044416)) ≤ ∫⁻ x, Cst x ∂P := by
  have a : Has (fun x => (ENNReal.ofReal (rho x/25)).toReal • Phi x) ((sc/2*∑ c ∈ range NC, cell c-600*(sc*17592186044416))/25) :=
    (((Has.sum (range NC) fun c hc => ce_has H (mem_range.1 hc)).mul (sc/50)).add (rho_has.mul (-24*(sc*17592186044416)/25))).cg
      (fun x => by rw [ENNReal.toReal_ofReal (div_nonneg (rho_nn x) (by norm_num)), smul_eq_mul, Phi, ← mul_sum]; ring) (by ring)
  generalize sc/2*∑ c ∈ range NC, cell c-600*(sc*17592186044416) = V at *
  --> V : ℝ;  a : Has (fun x => (ENNReal.ofReal (rho x / 25)).toReal • Phi x) (V / 25)
  --> ⊢ ENNReal.ofReal V ≤ ∫⁻ (x : Fin 25 → Space), Cst x ∂P
  have m : Measurable fun x => ENNReal.ofReal (rho x/25) := by fun_prop
  have i1 (i) : Integrable Phi (P.map fun x => x i) := by
    rw [h i]; /-> ⊢ Integrable Phi (wd fun x => rho x / 25) -/ exact (integrable_withDensity_iff_integrable_smul' m (by simp)).2 a.1
  have i2 (i) : Integrable (fun x => Phi (x i)) P := (i1 i).comp_measurable (measurable_pi_apply i)
  have i3 (i) : ∫ x, Phi (x i) ∂P = V/25 := by
    rw [← integral_map (measurable_pi_apply i).aemeasurable (i1 i).1, h i, wd, integral_withDensity_eq_integral_toReal_smul m (by simp), a.2]
  have : V = ∫ x, ∑ i, Phi (x i) ∂P := by rw [integral_finset_sum _ fun i _ => i2 i]; simp [i3]; /-> ⊢ V = 25 * (V / 25) -/ ring
  refine le_trans (ENNReal.ofReal_le_of_le_toReal ?_) (lintegral_mono (Phi_le H))
  --> ⊢ V ≤ (∫⁻ (a : Fin 25 → Space), ENNReal.ofReal (∑ i, Phi (a i)) ∂P).toReal
  rw [this, integral_eq_lintegral_pos_part_sub_lintegral_neg_part (integrable_finset_sum _ fun i _ => i2 i)]
  --> ⊢ … - (∫⁻ (a : Fin 25 → Space), ENNReal.ofReal (-∑ i, Phi (a i)) ∂P).toReal ≤ (∫⁻ (a : Fin 25 → Space), ENNReal.ofReal (∑ i, Phi (a i)) ∂P).toReal
  exact sub_le_self _ ENNReal.toReal_nonneg
lemma fin {l u v : ℝ} (hu : 0 ≤ u) (hv : u < v) (a : ∀ P, Adm P → ENNReal.ofReal l ≤ ∫⁻ x, Cst x ∂P)
    (b : ∃ P, Adm P ∧ ∫⁻ x, Cst x ∂P ≤ ENNReal.ofReal u) : Claim l ∧ ¬Claim v := by
  have e : quantity = (⨅ P, ⨅ _ : Adm P, ∫⁻ x, Cst x ∂P).toReal := by
    simp only [quantity, strictRepulsion, rho_eq, Adm, wd, Cst, Nat.cast_ofNat]
  --> e : quantity = (⨅ P, ⨅ (_ : Adm P), ∫⁻ (x : Fin 25 → Space), Cst x ∂P).toReal
  obtain ⟨P,p,q⟩ := b
  --> P : Measure (Fin 25 → Space);  p : Adm P;  q : ∫⁻ (x : Fin 25 → Space), Cst x ∂P ≤ ENNReal.ofReal u
  have t : (⨅ P, ⨅ _ : Adm P, ∫⁻ x, Cst x ∂P) ≤ ENNReal.ofReal u := iInf₂_le_of_le P p q
  --> t : ⨅ P, ⨅ (_ : Adm P), ∫⁻ (x : Fin 25 → Space), Cst x ∂P ≤ ENNReal.ofReal u
  rw [Claim, Claim, e, not_le]
  --> ⊢ l ≤ (⨅ P, ⨅ (_ : Adm P), ∫⁻ (x : Fin 25 → Space), Cst x ∂P).toReal ∧ (⨅ P, ⨅ (_ : Adm P), ∫⁻ (x : Fin 25 → Space), Cst x ∂P).toReal < v
  exact ⟨(ENNReal.ofReal_le_iff_le_toReal (ne_top_of_le_ne_top ENNReal.ofReal_ne_top t)).1 (le_iInf₂ a), (ENNReal.toReal_le_of_le_ofReal hu t).trans_lt hv⟩
end Sol
end

theorem main : Facts → Claim (126.65245) ∧ ¬Claim (126.810311) := by
  intro H
  --> H : Facts
  exact Sol.fin (by norm_num) (by norm_num)
    (fun P h => (ENNReal.ofReal_le_ofReal H.2.2.2.2.2.2.2.2.2.2.2.2.1).trans (Sol.lower H h))
    (Sol.upper H rfl (by norm_num) H.2.2.2.2.2.2.1)
end
```
